# CH₃BeN with one triton moving: bounds proved in Lean

## Problem

I want rigorous lower and upper bounds on the lowest energy, in hartree, of the following system. Start from the molecule CH₃BeN (SMILES [BeH][CH]=N), and replace one of its hydrogen nuclei by one triton, treated quantum mechanically like the 20 electrons and free to go anywhere. The other nuclei stay fixed. The lowest energy is the infimum of the spectrum, whether or not the particles stay together. The Hamiltonian is the nonrelativistic Coulomb one for point charges, with no other interaction. Energies include the repulsion of the fixed nuclei. The Lean file below gives their positions in bohr, and the masses in electron masses. Any total spin is allowed: the file shares identical particles evenly among their spin projections, which loses no energy level.

## Result

The exact value is between -128.86 and -108.668. The bounds differ by 16% of the size of the lower one.

## The claim in Lean 4

```lean
import Mathlib

open MeasureTheory

abbrev Space := EuclideanSpace ℝ (Fin 3)

/-- `N` quantum particles: their masses, their potential energy, and a condition on their wave function. -/
structure Particles (N : ℕ) where
  mass : Fin N → ℝ
  potential : (Fin N → Space) → ℝ
  Allowed : ((Fin N → Space) → ℝ) → Prop

def Particles.IsState {N : ℕ} (S : Particles N) (ψ : (Fin N → Space) → ℝ) : Prop :=
  ContDiff ℝ (⊤ : ℕ∞) ψ ∧ HasCompactSupport ψ ∧ S.Allowed ψ ∧ ∫ x, ψ x ^ 2 = 1

noncomputable def kinetic {N : ℕ} (mass : Fin N → ℝ) (ψ : (Fin N → Space) → ℝ)
    (x : Fin N → Space) : ℝ :=
  ∑ i, ∑ k, fderiv ℝ ψ x (Pi.single i (EuclideanSpace.single k 1)) ^ 2 / (2 * mass i)

noncomputable def Particles.energy {N : ℕ} (S : Particles N) (ψ : (Fin N → Space) → ℝ) : ℝ :=
  ∫ x, (kinetic S.mass ψ x + S.potential x * ψ x ^ 2)

noncomputable def Particles.groundEnergy {N : ℕ} (S : Particles N) : ℝ :=
  sInf (S.energy '' {ψ | S.IsState ψ})

/-- The Pauli principle for electrons, of which the first `up` have spin up and the rest spin down. -/
def Pauli {N : ℕ} (up : ℕ) (ψ : (Fin N → Space) → ℝ) : Prop :=
  ∀ i j : Fin N, i ≠ j → (i.val < up ↔ j.val < up) → ∀ x, ψ (x ∘ Equiv.swap i j) = -ψ x

/-- The Coulomb energy of electrons at `x`, among nuclei given as (charge, position). -/
noncomputable def coulomb {N : ℕ} (nuclei : List (ℝ × Space)) (x : Fin N → Space) : ℝ :=
  ∑ i, ((∑ j ∈ Finset.Iio i, 1 / ‖x i - x j‖) - (nuclei.map fun n => n.1 / ‖x i - n.2‖).sum)

/-- The Coulomb repulsion of the nuclei, with each pair counted once. -/
noncomputable def nuclearRepulsion : List (ℝ × Space) → ℝ
  | [] => 0
  | n :: rest => (rest.map fun m => n.1 * m.1 / ‖n.2 - m.2‖).sum + nuclearRepulsion rest

/-- `N` electrons, `up` of them with spin up, among fixed nuclei. -/
noncomputable def molecule (N up : ℕ) (nuclei : List (ℝ × Space)) : Particles N where
  mass _ := 1
  potential x := coulomb nuclei x + nuclearRepulsion nuclei
  Allowed := Pauli up

/-- The same particles, with a further condition on their wave function. -/
def Particles.restrict {N : ℕ} (S : Particles N) (P : ((Fin N → Space) → ℝ) → Prop) : Particles N :=
  { S with Allowed := fun ψ => S.Allowed ψ ∧ P ψ }

/-- The same particles, with `V` added to their potential energy. -/
def Particles.perturb {N : ℕ} (S : Particles N) (V : (Fin N → Space) → ℝ) : Particles N :=
  { S with potential := fun x => S.potential x + V x }

/-- The energy levels, by the min-max principle. They are counted from 0, with multiplicity. -/
noncomputable def Particles.level {N : ℕ} (S : Particles N) (k : ℕ) : ℝ :=
  sInf {E | ∃ ψ : Fin (k + 1) → (Fin N → Space) → ℝ, ∀ c : Fin (k + 1) → ℝ, ∑ a, c a ^ 2 = 1 →
    S.IsState (∑ a, c a • ψ a) ∧ S.energy (∑ a, c a • ψ a) ≤ E}

noncomputable def mean {N : ℕ} (f ψ : (Fin N → Space) → ℝ) : ℝ :=
  ∫ x, f x * ψ x ^ 2

/-- The value of `A` in the ground state, or its least value if there are several: the lower limit of
`A ψ` as the energy of `ψ` tends to the lowest. -/
noncomputable def Particles.groundValue {N : ℕ} (S : Particles N) (A : ((Fin N → Space) → ℝ) → ℝ) : ℝ :=
  sSup {a | ∃ ε > 0, ∀ ψ, S.IsState ψ → S.energy ψ ≤ S.groundEnergy + ε → a ≤ A ψ}

/-- Moving point charges, among any fixed nuclei. Particles with the same label are identical and have
the same spin projection. They are bosons if that label is in `bosons`, and otherwise fermions. -/
noncomputable def moving (N : ℕ) (mass charge : Fin N → ℝ) (label : Fin N → ℕ) (bosons : List ℕ)
    (fixed : List (ℝ × Space)) : Particles N where
  mass := mass
  potential x := (∑ i, ((∑ j ∈ Finset.Iio i, charge i * charge j / ‖x i - x j‖) +
    (fixed.map fun n => charge i * n.1 / ‖x i - n.2‖).sum)) + nuclearRepulsion fixed
  Allowed ψ := ∀ i j, i ≠ j → label i = label j →
    ∀ x, ψ (x ∘ Equiv.swap i j) = if label i ∈ bosons then ψ x else -ψ x

noncomputable def nuclei : List (ℝ × Space) :=
  [(4, !₂[-0.233, 2.952, 0]), (6, !₂[0.883, -0.069, 0]), (7, !₂[-0.515, -2.071, 0]),
   (1, !₂[2.926, -0.517, 0]), (1, !₂[-2.409, -1.606, 0])]

noncomputable def particles : Particles 21 :=
  moving 21
    (mass := ![1, 1, 1, 1, 1, 1, 1, 1, 1, 1, 1, 1, 1, 1, 1, 1, 1, 1, 1, 1, 5496.92154])
    (charge := ![-1, -1, -1, -1, -1, -1, -1, -1, -1, -1, -1, -1, -1, -1, -1, -1, -1, -1, -1, -1, 1])
    (label := ![0, 0, 0, 0, 0, 0, 0, 0, 0, 0, 1, 1, 1, 1, 1, 1, 1, 1, 1, 1, 2])
    (bosons := []) (fixed := nuclei)

noncomputable def quantity : ℝ :=
  particles.groundEnergy

def Claim (bound : ℝ) : Prop :=
  bound ≤ quantity
```

## Numerical facts

These assertions were checked in ball arithmetic. The proof assumes them, as the proposition `Facts` about exact real numbers, with their definitions in the namespace `Numerics`. A body of `...` stands for an array in the certificate.

```python
# Left out here: 93 repetitive lines, which define qm_gauss_derivative, qm_gauss_coefficient, qm_boys_down, qm_hermite_coulomb, qm_expansion, qm_product, qm_overlap, qm_slopes, qm_triple, qm_oscillator, qm_cell, qm_below_gaussian and more.

def dla(i: Nat) -> Real: ...
def dx(i: Nat, k: Nat) -> Real: ...
def gc(i: Nat) -> Real: ...
def gtag(i: Nat) -> Nat: ...
def lof(l: Nat) -> Nat: ...
def lln(l: Nat) -> Nat: ...
def pn(l: Nat) -> Nat: ...
def pr(l: Nat) -> Real: ...
def nZ(a: Nat) -> Real:
    return real(4) if a == 0 else real(6) if a == 1 else real(7) if a == 2 else real(1)
def sel(k: Nat, x: Real, y: Real, z: Real) -> Real:
    return x if k == 0 else y if k == 1 else z
def nX(a: Nat, k: Nat) -> Real:
    return sel(k, -0.233, 2.952, 0) if a == 0 else sel(k, 0.883, -0.069, 0) if a == 1 else sel(k, -0.515, -2.071, 0) if a == 2 else sel(k, 2.926, -0.517, 0) if a == 3 else sel(k, -2.409, -1.606, 0) if a == 4 else 0
@table(pn(0))
def ga(i: Nat) -> Real:
    return exp(dla(i))
@table(pn(0), 3)
def gx(i: Nat, k: Nat) -> Real:
    return nX(gtag(i), k) if gtag(i) < 6 else dx(i, k)
def sq3(x: Real, y: Real, z: Real) -> Real:
    return x * x + y * y + z * z
def gd(i: Nat, j: Nat) -> Real:
    return sq3(gx(i, 0) - gx(j, 0), gx(i, 1) - gx(j, 1), gx(i, 2) - gx(j, 2))
def gk(i: Nat, j: Nat) -> Real:
    return exp(-(ga(i) * ga(j) / (ga(i) + ga(j))) * gd(i, j))
def gp(i: Nat, j: Nat, k: Nat) -> Real:
    return (ga(i) * gx(i, k) + ga(j) * gx(j, k)) / (ga(i) + ga(j))
def cub(x: Real) -> Real:
    return x * sqrt(x)
cpi = pi
def fov(a: Real, b: Real, d: Real) -> Real:
    s = a + b
    return cub(cpi / s) * exp(-(a * b / s) * d)
def fkin(a: Real, b: Real, d: Real) -> Real:
    m = a * b / (a + b)
    return m * (3 - 2 * m * d) * fov(a, b, d)
def ftt(a: Real, b: Real, d: Real) -> Real:
    m = a * b / (a + b)
    return m * m * (15 - 20 * m * d + 4 * (m * d) ** 2) * fov(a, b, d)
def fb(x: Real) -> Real:
    return boys(0, x) if x < 0.000001 else sqrt(cpi) / 2 * erf(sqrt(x)) / sqrt(x)
def fco(a: Real, b: Real, d: Real) -> Real:
    return 2 * cpi ** 2 * sqrt(cpi / (a + b)) / (a * b) * fb(a * b / (a + b) * d)
def gov(i: Nat, j: Nat) -> Real:
    return fov(ga(i), ga(j), gd(i, j))
def gkin(i: Nat, j: Nat) -> Real:
    return fkin(ga(i), ga(j), gd(i, j))
def pid(i: Nat, j: Nat) -> Nat: ...
def pa(i: Nat) -> Nat: ...
def pb(i: Nat) -> Nat: ...
def tri(n: Nat) -> Nat:
    return n * (n + 1) // 2
def kd(i: Nat, j: Nat) -> Real:
    return real(1) if i == j else 0
def Enn() -> Real:
    return sum(nZ(a) * nZ(b) / sqrt(sum((nX(a, k) - nX(b, k)) ** 2 for k in range(3))) for a in range(5) for b in range(a))
assert all(pid(i, j) < tri(lln(l + 8)) and ((pa(pid(i, j)) == i and pb(pid(i, j)) == j) or (pa(pid(i, j)) == j and pb(pid(i, j)) == i)) for l in range(3) for i in range(lln(l + 8)) for j in range(lln(l + 8)))

# Pointwise upper bounds on sums of Gaussians, by an octree.
def cp(j: Nat, i: Nat) -> Real: ...
def w1(t: Nat) -> Real: ...
@table(lln(10), lln(10))
def pov(i: Nat, j: Nat) -> Real:
    return gov(lof(10) + i, lof(10) + j)
@table(pn(2), pn(2))
def pS(a: Nat, b: Nat) -> Real:
    return sum(cp(a, i) * sum(cp(b, j) * pov(i, j) for j in range(lln(10))) for i in range(lln(10)))
npp = tri(lln(10))
@table(npp)
def pD(k: Nat) -> Real:
    return sum(sum(cp(a, i) * cp(b, j) * pS(a, b) for a in range(pn(2)) for b in range(pn(2))) if pid(i, j) == k else 0 for i in range(lln(10)) for j in range(lln(10)))
def pe(k: Nat) -> Real:
    return ga(lof(10) + pa(k)) + ga(lof(10) + pb(k))
def sl(s: Nat) -> Nat:
    return 6 if s == 4 else 3 * (s % 2) + 2
def sm(s: Nat) -> Nat:
    return lln(4) * npp if s == 4 else lln(3 * s + 1) if s < 2 else 0
def sn(s: Nat) -> Nat:
    return lln(sl(s)) + sm(s)
def si(s: Nat, i: Nat) -> Nat:
    return lof(sl(s)) + i if i < lln(sl(s)) else lof(3 * s + 1) + (i - lln(sl(s)))
def tc(t: Nat, k: Nat) -> Real:
    return 2 * w1(t) * pD(k) * gk(lof(10) + pa(k), lof(10) + pb(k)) * cub(pi / (ga(lof(4) + t) + pe(k)))
def ta(t: Nat, k: Nat) -> Real:
    return ga(lof(4) + t) * pe(k) / (ga(lof(4) + t) + pe(k))
@table(5, pn(5))
def sc(s: Nat, i: Nat) -> Real:
    return (tc((i - lln(6)) // npp, (i - lln(6)) % npp) if s == 4 and lln(6) <= i else gc(si(s, i)) / ga(si(s, i)) if s == 2 or s == 3 else -gc(si(s, i))) if i < sn(s) else 0
@table(5, pn(5))
def sa(s: Nat, i: Nat) -> Real:
    return (ta((i - lln(6)) // npp, (i - lln(6)) % npp) if s == 4 and lln(6) <= i else ga(si(s, i))) if i < sn(s) else 1
@table(5, pn(5), 3)
def sx(s: Nat, i: Nat, k: Nat) -> Real:
    return (gp(lof(10) + pa((i - lln(6)) % npp), lof(10) + pb((i - lln(6)) % npp), k) if s == 4 and lln(6) <= i else gx(si(s, i), k)) if i < sn(s) else 0
def sB(s: Nat) -> Real: ...
def near(d: Real, h: Real) -> Real:
    return max(abs(d) - h, 0)
def ivl(c: Real, a: Real, x: Real, y: Real, z: Real, h: Real) -> Real:
    return c * exp(-a * (sq3(abs(x) + h, abs(y) + h, abs(z) + h) if c < 0 else sq3(near(x, h), near(y, h), near(z, h))))
def rem(l: Real, q: Real) -> Real:
    d = l + q
    return 2 * (d * d * d) / 9 + q * (l + q / 2)
def gn(g: Nat) -> Nat: ...
def go(g: Nat) -> Nat: ...
def gl(i: Nat) -> Nat: ...
def gi(g: Nat, i: Nat) -> Nat:
    return gl(go(g) + i)
def cell(s: Nat, g: Nat, x: Real, y: Real, z: Real, h: Real) -> Real:
    n = gn(g)
    q = 3 * h * h
    hh = 2 * h
    @table(n)
    def U(i: Nat) -> Real:
        return x - sx(s, gi(g, i), 0)
    @table(n)
    def W(i: Nat) -> Real:
        return y - sx(s, gi(g, i), 1)
    @table(n)
    def Y(i: Nat) -> Real:
        return z - sx(s, gi(g, i), 2)
    @table(n)
    def ok(i: Nat) -> Nat:
        return 1 if sa(s, gi(g, i)) * (hh * (abs(U(i)) + abs(W(i)) + abs(Y(i))) + q) < 1 else 0
    @table(n)
    def E(i: Nat) -> Real:
        return sc(s, gi(g, i)) * exp(-sa(s, gi(g, i)) * sq3(U(i), W(i), Y(i))) if ok(i) == 1 else 0
    def co(m: Nat, i: Nat) -> Real:
        return U(i) if m == 0 else W(i) if m == 1 else Y(i)
    @table(n)
    def A(i: Nat) -> Real:
        return E(i) * sa(s, gi(g, i))
    @table(n)
    def B(i: Nat) -> Real:
        return A(i) * sa(s, gi(g, i))
    def m1(k: Nat) -> Real:
        return sum(A(i) * co(k, i) for i in range(n))
    def m2(k: Nat, l: Nat) -> Real:
        return sum(B(i) * co(k, i) * co(l, i) if ok(i) == 1 else 0 for i in range(n))
    m0 = sum(A(i) for i in range(n))
    return (sum(E(i) + abs(E(i)) * rem(sa(s, gi(g, i)) * hh * (abs(U(i)) + abs(W(i)) + abs(Y(i))), sa(s, gi(g, i)) * q) if ok(i) == 1 else ivl(sc(s, gi(g, i)), sa(s, gi(g, i)), U(i), W(i), Y(i), h) for i in range(n))
        + hh * (abs(m1(0)) + abs(m1(1)) + abs(m1(2)))
        + h * h * (max(2 * m2(0, 0) - m0, 0) + max(2 * m2(1, 1) - m0, 0) + max(2 * m2(2, 2) - m0, 0) + 4 * (abs(m2(0, 1)) + abs(m2(0, 2)) + abs(m2(1, 2)))))
def ox(i: Nat, k: Nat) -> Real: ...
def os(i: Nat) -> Nat: ...
def oc(i: Nat) -> Nat: ...
def og(i: Nat) -> Nat: ...
def gr(g: Nat) -> Nat: ...
def giv(r: Nat, i: Nat) -> Real:
    return ivl(sc(os(r), i), sa(os(r), i), ox(r, 0) - sx(os(r), i, 0), ox(r, 1) - sx(os(r), i, 1), ox(r, 2) - sx(os(r), i, 2), ox(r, 3))
@table(pn(8))
def grest(g: Nat) -> Real:
    return sum(giv(gr(g), i) for i in range(sn(os(gr(g))))) - sum(giv(gr(g), gi(g, i)) for i in range(gn(g)))
def mv(x: Real, h: Real, b: Nat) -> Real:
    return x - h / 2 if b == 0 else x + h / 2
assert all((cell(os(i), og(i), ox(i, 0), ox(i, 1), ox(i, 2), ox(i, 3)) + grest(og(i)) <= sB(os(i)) and og(i) < pn(8) and os(gr(og(i))) == os(i) and all(abs(ox(i, k) - ox(gr(og(i)), k)) + ox(i, 3) <= ox(gr(og(i)), 3) for k in range(3))) if oc(i) == 0 else
    all(i < oc(i) and oc(i) + 8 <= pn(6) and os(oc(i) + b) == os(i) and ox(oc(i) + b, 3) == ox(i, 3) / 2
    and all(ox(oc(i) + b, k) == mv(ox(i, k), ox(i, 3), b // 2 ** k % 2) for k in range(3)) for b in range(8)) for i in range(pn(6)))
assert all(s < pn(6) and os(s) == s and all(sum(max(sc(s, i), 0) * exp(-sa(s, i) * max(ox(s, 3) - abs(sx(s, i, k) - ox(s, k)), 0) ** 2) for i in range(sn(s))) <= sB(s) for k in range(3)) for s in range(5))
assert all(gi(g, i) < sn(os(gr(g))) and (gn(g) <= i + 1 or gi(g, i) < gi(g, i + 1)) for g in range(pn(8)) for i in range(gn(g)))

def cs(s: Nat, j: Nat, i: Nat) -> Real: ...
def La(s: Nat, j: Nat) -> Real: ...
def gco(i: Nat, j: Nat) -> Real:
    return fco(ga(i), ga(j), gd(i, j)) / (2 * cpi)
@table(2, lln(2), lln(0))
def Abb(s: Nat, i: Nat, j: Nat) -> Real:
    return gco(lof(3 * s + 2) + i, lof(3 * s) + j)
@table(2, lln(0), lln(0))
def Ac(s: Nat, i: Nat, j: Nat) -> Real:
    return gco(lof(3 * s) + i, lof(3 * s) + j)
@table(2, lln(2), pn(3))
def AH(s: Nat, i: Nat, j: Nat) -> Real:
    return sum(cs(s, j, a) * Abb(s, i, a) for a in range(lln(3 * s)))
@table(2, pn(3), lln(0))
def Ad(s: Nat, j: Nat, i: Nat) -> Real:
    return sum(cs(s, j, a) * Ac(s, i, a) for a in range(lln(3 * s)))
def AD(i: Nat) -> Real:
    return gc(i) * cub(ga(i) / pi)
def al(s: Nat) -> Real:
    return pr(s) + sB(s + 2)
assert all(0 < pr(s) and all(0 < gc(lof(3 * s + 2) + i) for i in range(lln(3 * s + 2))) and all(0 < La(s, j) for j in range(pn(3 + s))) for s in range(2))
assert all(psd(pn(3 + s), lambda i, j: (1 - pr(s) / La(s, i)) * kd(i, j) - sum(cs(s, i, a) * Ad(s, j, a) for a in range(lln(3 * s)))) for s in range(2))
assert all(psd(lln(3 * s + 2), lambda i, j: pr(s) / AD(lof(3 * s + 2) + i) * kd(i, j) - gco(lof(3 * s + 2) + i, lof(3 * s + 2) + j) + sum(AH(s, i, k) * AH(s, j, k) for k in range(pn(3 + s)))) for s in range(2))

def Ld(b: Nat, i: Nat, k: Nat) -> Real: ...
def ppar(i: Nat) -> Nat: ...
def rk(b: Nat, z: Nat) -> Nat: ...
MM = pn(1)
M2 = MM * MM
@table(3, M2 + 1, M2 + 1)
def Z0(b: Nat, i: Nat, j: Nat) -> Real:
    return sum(Ld(b, i, k) * Ld(b, j, k) for k in range(rk(b, ppar(i)))) if j <= i and ppar(i) == ppar(j) else 0
def ZZ(b: Nat, i: Nat, j: Nat) -> Real:
    return Z0(b, max(i, j), min(i, j))
def Z4(b: Nat, p: Nat, q: Nat, r: Nat, t: Nat) -> Real:
    return ZZ(b, p * MM + q, r * MM + t)
def CC(p: Nat, q: Nat, r: Nat, t: Nat) -> Real:
    return Z4(0, p, q, r, t) + Z4(1, p, r, t, q) - Z4(2, p, r, t, q) - 2 * Z4(2, p, t, r, q)
def X4(p: Nat, q: Nat, r: Nat, t: Nat) -> Real:
    return (CC(p, q, r, t) + CC(q, p, t, r) + CC(r, t, p, q) + CC(t, r, q, p)) / 2
@table(M2, M2)
def XX(i: Nat, j: Nat) -> Real:
    return X4(i // MM, i % MM, j // MM, j % MM)
@table(MM, MM)
def hS(a: Nat, b: Nat) -> Real:
    return sum(kd(x, y) * (Z4(0, x, a, b, y) + Z4(0, a, x, y, b) - 2 * Z4(0, x, a, y, b) - 2 * Z4(0, a, x, b, y) + Z4(1, a, x, b, y) + 3 * Z4(2, a, x, b, y)) for x in range(MM) for y in range(MM)) + 2 * ZZ(1, a * MM + b, M2)
cS = sum(Z4(0, p, q, r, t) * (4 * kd(p, r) * kd(q, t) - 2 * kd(p, t) * kd(q, r)) for p in range(MM) for q in range(MM) for r in range(MM) for t in range(MM)) + ZZ(1, M2, M2)

def mesh(i: Nat) -> Real: ...
def hq(a: Nat, j: Nat) -> Real: ...
def hl(a: Nat, j: Nat) -> Real: ...
def rB(r: Nat) -> Real: ...
def hv(a: Nat, j: Nat) -> Real:
    return exp(hl(a, j))
yH = exp(pr(3))
se = exp(pr(4))
st = exp(pr(5))
def rb(t: Nat) -> Real:
    return 0 if t == 0 else ga(lof(7) + t)
def w2(t: Nat) -> Real:
    return -gc(lof(4) + t)
def wc(t: Nat) -> Real:
    return w1(t) * w2(t) / (w1(t) + w2(t))
def rl(r: Nat) -> Nat:
    return 1 if r < 5 else 6 if r < 10 else 4 if r == 10 else 7
def ry(r: Nat) -> Real:
    return yH if r < 5 or r == 10 else 0
def rz(r: Nat) -> Real:
    return -nZ(r) if r < 5 else nZ(r - 5) if r < 10 else -1 if r == 10 else 0 if r == 11 else 1
def rq(r: Nat, j: Nat) -> Real:
    return hq(r, j) if r < 5 else -hq(r - 5, j) if r < 10 else 1 if r == 10 else -1
def rj(r: Nat) -> Nat:
    return 3 if r < 10 else 0 if r == 11 else 1
def rm(r: Nat, j: Nat) -> Real:
    return 1 / sqrt(se + hv(r, j) if r < 5 else st + hv(r - 5, j) if r < 10 else se + st if r == 10 else se + se)
def ra(r: Nat, j: Nat) -> Real:
    return rb(j) if r == 11 else ga(lof(rl(r)) + j)
def rc(r: Nat, j: Nat) -> Real:
    return (-gc(lof(rl(r)) + j) if gtag(lof(rl(r)) + j) == r % 5 else 0) if r < 10 else wc(j) if r == 10 else gc(lof(7) + j) if r == 11 and 0 < j else 0
def rP(r: Nat, a: Real, b: Real, k: Nat) -> Real:
    return qm_below_poles(ry(r), rz(r), 4, a, b, k) + sum(qm_below_soft(rq(r, j), rm(r, j), 4, a, b, k) for j in range(rj(r))) + sum(qm_below_gaussian(rc(r, j), ra(r, j), 4, a, b, k) for j in range(lln(rl(r))))
def rL(r: Nat, i: Nat) -> Real:
    return rP(r, mesh(i), mesh(i + 1), 0) + sum(min(0, rP(r, mesh(i), mesh(i + 1), k + 1)) for k in range(4))
assert mesh(0) == 0 and mesh(pn(7)) == 0 and 0 < pn(7)
assert all(0 <= mesh(i) and all(rB(r) <= rL(r, i) for r in range(11)) and 0.0001 <= rL(11, i) + gc(lof(7)) and 1 / (rL(11, i) + gc(lof(7))) <= rL(12, i) + pr(6) for i in range(pn(7)))
assert all(gtag(lof(1) + j) < 5 for j in range(lln(1))) and all(gtag(lof(6) + j) < 5 for j in range(lln(6))) and all(gtag(lof(4) + j) == 5 and 0 < w1(j) and 0 < w2(j) for j in range(lln(4)))
assert 0 < lln(7)

def cf(p: Nat, i: Nat) -> Real: ...
def fr(p: Real, q: Real, d: Real) -> Real:
    m = p * q / (p + q)
    return cub(cpi / (p + q)) * sum(gc(lof(7) + t) * fov(m, rb(t), d) for t in range(lln(7)))
nFR = lln(9)
tFR = tri(lln(9))
@table(tFR)
def FRe(a: Nat) -> Real:
    return ga(lof(9) + pa(a)) + ga(lof(9) + pb(a))
@table(tFR)
def FRk(a: Nat) -> Real:
    return gk(lof(9) + pa(a), lof(9) + pb(a))
@table(tFR, 3)
def FRp(a: Nat, k: Nat) -> Real:
    return gp(lof(9) + pa(a), lof(9) + pb(a), k)
@table(tFR, tFR)
def FR0(a: Nat, b: Nat) -> Real:
    return FRk(a) * FRk(b) * fr(FRe(a), FRe(b), sq3(FRp(a, 0) - FRp(b, 0), FRp(a, 1) - FRp(b, 1), FRp(a, 2) - FRp(b, 2))) if b <= a else 0
@table(tFR, nFR, MM)
def FR1(a: Nat, k: Nat, s: Nat) -> Real:
    return sum(cf(s, l) * FR0(max(a, pid(k, l)), min(a, pid(k, l))) for l in range(nFR))
@table(tFR, MM, MM)
def FR2(a: Nat, r: Nat, s: Nat) -> Real:
    return sum(cf(r, k) * FR1(a, k, s) for k in range(nFR)) if r <= s else 0
@table(MM, MM, MM, nFR)
def FR3(r: Nat, s: Nat, q: Nat, i: Nat) -> Real:
    return sum(cf(q, j) * FR2(pid(i, j), r, s) for j in range(nFR)) if r <= s else 0
@table(MM, MM, MM, MM)
def FR4(r: Nat, s: Nat, q: Nat, p: Nat) -> Real:
    return sum(cf(p, i) * FR3(min(r, s), max(r, s), q, i) for i in range(nFR))
@table(M2, M2)
def RR(i: Nat, j: Nat) -> Real:
    return FR4(i % MM, j % MM, j // MM, i // MM)
def sw(i: Nat) -> Nat:
    return i % MM * MM + i // MM
@table(M2, M2)
def RX(i: Nat, j: Nat) -> Real:
    return sum(RR(j, k) * XX(i, k) for k in range(M2)) if i <= sw(i) else 0
@table(M2, M2)
def RY(j: Nat, i: Nat) -> Real:
    return RX(i, j) if i <= sw(i) else RX(sw(i), sw(j))
assert psd(M2, lambda i, j: RR(i, j) - 0.000001 * kd(i, j))
assert psd(M2, lambda i, j: RR(i, j) - (sum(RR(i, k) * RY(j, k) for k in range(M2)) * (real(2) if j < i else real(1)) if j <= i else 0))
@table(lln(9), lln(9))
def fo(i: Nat, j: Nat) -> Real:
    return gov(lof(9) + i, lof(9) + j)
@table(MM, MM)
def fS(p: Nat, q: Nat) -> Real:
    return sum(cf(p, i) * sum(cf(q, j) * fo(i, j) for j in range(lln(9))) for i in range(lln(9)))
assert psd(2 * MM, lambda p, q: kd(p, q) - kd(p % 2, q % 2) * fS(p // 2, q // 2))

def bP(j: Nat, i: Nat) -> Real: ...
def bZ(i: Nat, j: Nat) -> Real: ...
nb = lln(0)
n3 = 3 * nb
kk = MM + pn(2) + pn(2) + pn(3)
e0 = -sB(0) - pr(2)
def wt(a: Nat, b: Nat) -> Real:
    return real(2) if b < a else real(1)
@table(lln(1), lln(1), 5)
def vv(a: Nat, b: Nat, k: Nat) -> Real:
    return gp(lof(1) + a, lof(1) + b, k) if k < 3 else ga(lof(1) + a) + ga(lof(1) + b) if k == 3 else gc(lof(1) + a) * gc(lof(1) + b) * gk(lof(1) + a, lof(1) + b) * wt(a, b)
def eVV(i: Nat, j: Nat) -> Real:
    p = ga(i) + ga(j)
    x = gp(i, j, 0)
    y = gp(i, j, 1)
    z = gp(i, j, 2)
    return gk(i, j) * sum(vv(a, b, 4) * fov(vv(a, b, 3), p, sq3(vv(a, b, 0) - x, vv(a, b, 1) - y, vv(a, b, 2) - z)) if b <= a else 0 for a in range(lln(1)) for b in range(lln(1)))
@table(nb, lln(1), 5)
def vg(j: Nat, a: Nat, k: Nat) -> Real:
    return gp(lof(1) + a, j, k) if k < 3 else ga(lof(1) + a) + ga(j) if k == 3 else gc(lof(1) + a) * gk(lof(1) + a, j)
def dvg(i: Nat, j: Nat, a: Nat) -> Real:
    return sq3(gx(i, 0) - vg(j, a, 0), gx(i, 1) - vg(j, a, 1), gx(i, 2) - vg(j, a, 2))
def eGV(i: Nat, j: Nat) -> Real:
    return sum(vg(j, a, 4) * fov(ga(i), vg(j, a, 3), dvg(i, j, a)) for a in range(lln(1)))
def eTV(i: Nat, j: Nat) -> Real:
    return sum(vg(j, a, 4) * fkin(ga(i), vg(j, a, 3), dvg(i, j, a)) for a in range(lln(1)))
@table(n3, n3)
def E0(i: Nat, j: Nat) -> Real:
    return (gov(i, j) if j < nb else (gkin(j - nb, i) if i < nb else ftt(ga(i - nb), ga(j - nb), gd(i - nb, j - nb))) if j < 2 * nb
        else eGV(i, j - 2 * nb) if i < nb else eTV(i - nb, j - 2 * nb) if i < 2 * nb else eVV(i - 2 * nb, j - 2 * nb)) if i <= j else 0
@table(n3, n3)
def EE(i: Nat, j: Nat) -> Real:
    return E0(i, j) if i <= j else E0(j, i)
@table(kk, n3)
def bF(j: Nat, i: Nat) -> Real:
    return ((cf(j, i - lof(9)) if lof(9) <= i and i < lof(9) + lln(9) else 0) if j < MM
        else (cp(j - MM, i - lof(10)) if lof(10) <= i and i < lof(10) + lln(10) else 0) if j < MM + pn(2)
        else (cp(j - (MM + pn(2)), i - (nb + lof(10))) if nb + lof(10) <= i and i < nb + lof(10) + lln(10) else 0) if j < MM + pn(2) + pn(2)
        else cs(0, j - (MM + pn(2) + pn(2)), i) if i < nb else 0)
@table(kk, n3)
def bH(j: Nat, i: Nat) -> Real:
    return -e0 * bP(j, i) if i < nb else al(0) * bP(j, i - nb) if i < 2 * nb else bP(j, i - 2 * nb)
@table(kk, n3)
def bR(j: Nat, i: Nat) -> Real:
    return bH(j, i) - sum(bZ(j, k) * bF(k, i) for k in range(kk))
@table(kk, n3)
def EP(j: Nat, i: Nat) -> Real:
    return sum(bP(j, k) * EE(i, k) for k in range(nb))
@table(kk, n3)
def ER(j: Nat, i: Nat) -> Real:
    return sum(bR(j, k) * EE(i, k) for k in range(n3))
@table(kk, kk)
def bD(i: Nat, j: Nat) -> Real:
    return kd(i, j) - sum(bF(j, k) * EP(i, k) for k in range(n3))
@table(lln(10), lln(10))
def pki(i: Nat, j: Nat) -> Real:
    return gkin(lof(10) + i, lof(10) + j)
@table(pn(2), pn(2))
def pT(a: Nat, b: Nat) -> Real:
    return sum(cp(a, i) * sum(cp(b, j) * pki(i, j) for j in range(lln(10))) for i in range(lln(10)))
def Hm(i: Nat, j: Nat) -> Real:
    return (sum(bH(i, k) * EP(j, k) for k in range(n3)) - 1 / pr(2) * sum(bR(i, k) * ER(j, k) for k in range(n3))
        + 2 * sum(bZ(i, k) * bD(j, k) for k in range(kk)) - sum(La(0, k) * bD(i, MM + pn(2) + pn(2) + k) * bD(j, MM + pn(2) + pn(2) + k) for k in range(pn(3))))
assert lof(0) == 0 and lof(9) + lln(9) <= nb and lof(10) + lln(10) <= nb and 0 < pr(2)
assert psd(kk, lambda i, j: Hm(i, j) - sum(hS(a, b) * (kd(i, a) * kd(j, b)) for a in range(MM) for b in range(MM))
    - al(1) * (sum(pT(a, b) * (kd(i, MM + a) * kd(j, MM + b)) for a in range(pn(2)) for b in range(pn(2))) - 2 * sum(kd(i, MM + a) * kd(j, MM + pn(2) + a) for a in range(pn(2)))))

def lam(j: Nat) -> Real: ...
def bo(i: Nat) -> Nat:
    return lof(3) + i
def bPt(j: Nat, i: Nat) -> Real: ...
def bZt(i: Nat, j: Nat) -> Real: ...
nbt = lln(3)
n3t = 3 * nbt
kkt = pn(4)
e0t = -sB(1) - pr(7)
@table(lln(4), lln(4), 5)
def vvt(a: Nat, b: Nat, k: Nat) -> Real:
    return gp(lof(4) + a, lof(4) + b, k) if k < 3 else ga(lof(4) + a) + ga(lof(4) + b) if k == 3 else gc(lof(4) + a) * gc(lof(4) + b) * gk(lof(4) + a, lof(4) + b) * wt(a, b)
def eVVt(i: Nat, j: Nat) -> Real:
    p = ga(i) + ga(j)
    x = gp(i, j, 0)
    y = gp(i, j, 1)
    z = gp(i, j, 2)
    return gk(i, j) * sum(vvt(a, b, 4) * fov(vvt(a, b, 3), p, sq3(vvt(a, b, 0) - x, vvt(a, b, 1) - y, vvt(a, b, 2) - z)) if b <= a else 0 for a in range(lln(4)) for b in range(lln(4)))
@table(pn(0), lln(4), 5)
def vgt(j: Nat, a: Nat, k: Nat) -> Real:
    return gp(lof(4) + a, j, k) if k < 3 else ga(lof(4) + a) + ga(j) if k == 3 else gc(lof(4) + a) * gk(lof(4) + a, j)
def dvgt(i: Nat, j: Nat, a: Nat) -> Real:
    return sq3(gx(i, 0) - vgt(j, a, 0), gx(i, 1) - vgt(j, a, 1), gx(i, 2) - vgt(j, a, 2))
def eGVt(i: Nat, j: Nat) -> Real:
    return sum(vgt(j, a, 4) * fov(ga(i), vgt(j, a, 3), dvgt(i, j, a)) for a in range(lln(4)))
def eTVt(i: Nat, j: Nat) -> Real:
    return sum(vgt(j, a, 4) * fkin(ga(i), vgt(j, a, 3), dvgt(i, j, a)) for a in range(lln(4)))
@table(n3t, n3t)
def E0t(i: Nat, j: Nat) -> Real:
    return (gov(bo(i), bo(j)) if j < nbt else (gkin(bo(j - nbt), bo(i)) if i < nbt else ftt(ga(bo(i - nbt)), ga(bo(j - nbt)), gd(bo(i - nbt), bo(j - nbt)))) if j < 2 * nbt
        else eGVt(bo(i), bo(j - 2 * nbt)) if i < nbt else eTVt(bo(i - nbt), bo(j - 2 * nbt)) if i < 2 * nbt else eVVt(bo(i - 2 * nbt), bo(j - 2 * nbt))) if i <= j else 0
@table(n3t, n3t)
def EEt(i: Nat, j: Nat) -> Real:
    return E0t(i, j) if i <= j else E0t(j, i)
@table(kkt, n3t)
def bFt(j: Nat, i: Nat) -> Real:
    return cs(1, j, i) if i < nbt else 0
@table(kkt, n3t)
def bHt(j: Nat, i: Nat) -> Real:
    return -e0t * bPt(j, i) if i < nbt else al(1) * bPt(j, i - nbt) if i < 2 * nbt else bPt(j, i - 2 * nbt)
@table(kkt, n3t)
def bRt(j: Nat, i: Nat) -> Real:
    return bHt(j, i) - sum(bZt(j, k) * bFt(k, i) for k in range(kkt))
@table(kkt, n3t)
def EPt(j: Nat, i: Nat) -> Real:
    return sum(bPt(j, k) * EEt(i, k) for k in range(nbt))
@table(kkt, n3t)
def ERt(j: Nat, i: Nat) -> Real:
    return sum(bRt(j, k) * EEt(i, k) for k in range(n3t))
@table(kkt, kkt)
def bDt(i: Nat, j: Nat) -> Real:
    return kd(i, j) - sum(bFt(j, k) * EPt(i, k) for k in range(n3t))
def Hmt(i: Nat, j: Nat) -> Real:
    return (sum(bHt(i, k) * EPt(j, k) for k in range(n3t)) - 1 / pr(7) * sum(bRt(i, k) * ERt(j, k) for k in range(n3t))
        + 2 * sum(bZt(i, k) * bDt(j, k) for k in range(kkt)) - sum(La(1, k) * bDt(i, k) * bDt(j, k) for k in range(pn(4))))
assert 0 < pr(7) and all(0 <= lam(j) for j in range(pn(4)))
assert psd(kkt, lambda i, j: Hmt(i, j) + lam(i) * kd(i, j))

def xS(j: Nat) -> Real:
    return sum(cs(1, j, a) * sum(cs(1, j, b) * gov(lof(3) + a, lof(3) + b) for b in range(lln(3))) for a in range(lln(3)))
def fso(s: Real, d: Real) -> Real:
    return 2 * (1 / sqrt(s)) / sqrt(pi) * boys(0, (1 / sqrt(s)) ** 2 * d)
hJ = sum(hq(a, j) * fso(hv(a, j) + hv(b, k), sq3(nX(a, 0) - nX(b, 0), nX(a, 1) - nX(b, 1), nX(a, 2) - nX(b, 2))) * hq(b, k) for a in range(5) for j in range(3) for b in range(5) for k in range(3))
lC = Enn() - hJ / 2 - fso(st + st, 0) / 2 - 20 / sqrt(2 * pi * se) - 190 * pr(6) + 20 * (sum(rB(a) for a in range(5)) + rB(10)) + sum(rB(a + 5) for a in range(5))
lB = show(lC + 20 * (e0 - (-e0t)) - cS - show(sB(4)) - 2 * show(sum(lam(j) * xS(j) for j in range(pn(4)))))
assert psd(pn(2), lambda a, b: kd(a, b) - pS(a, b))
assert 0 <= (-e0t) and al(0) + al(1) + 48 * yH <= 1

def cu(p: Nat, i: Nat) -> Real: ...
@table(lln(8), lln(8))
def uS(i: Nat, j: Nat) -> Real:
    return gov(lof(8) + i, lof(8) + j)
@table(10, 10)
def uW(i: Nat, j: Nat) -> Real:
    return sum(cu(j, p) * sum(uS(p, q) * cu(i, q) for q in range(lln(8))) for p in range(lln(8))) - sum(uW(k, j) * uW(k, i) / uW(k, k) for k in range(i))
@table(10, lln(8))
def uU(i: Nat, p: Nat) -> Real:
    return (cu(i, p) - sum(uW(k, i) / sqrt(uW(k, k)) * uU(k, p) for k in range(i))) / sqrt(uW(i, i))
nFU = lln(8)
tFU = tri(lln(8))
@table(tFU)
def FUe(a: Nat) -> Real:
    return ga(lof(8) + pa(a)) + ga(lof(8) + pb(a))
@table(tFU)
def FUk(a: Nat) -> Real:
    return gk(lof(8) + pa(a), lof(8) + pb(a))
@table(tFU, 3)
def FUp(a: Nat, k: Nat) -> Real:
    return gp(lof(8) + pa(a), lof(8) + pb(a), k)
@table(tFU, tFU)
def FU0(a: Nat, b: Nat) -> Real:
    return FUk(a) * FUk(b) * fco(FUe(a), FUe(b), sq3(FUp(a, 0) - FUp(b, 0), FUp(a, 1) - FUp(b, 1), FUp(a, 2) - FUp(b, 2))) if b <= a else 0
@table(tFU, nFU, 10)
def FU1(a: Nat, k: Nat, s: Nat) -> Real:
    return sum(uU(s, l) * FU0(max(a, pid(k, l)), min(a, pid(k, l))) for l in range(nFU))
@table(tFU, 10, 10)
def FU2(a: Nat, r: Nat, s: Nat) -> Real:
    return sum(uU(r, k) * FU1(a, k, s) for k in range(nFU)) if r <= s else 0
@table(10, 10, 10, nFU)
def FU3(r: Nat, s: Nat, q: Nat, i: Nat) -> Real:
    return sum(uU(q, j) * FU2(pid(i, j), r, s) for j in range(nFU)) if r <= s else 0
@table(10, 10, 10, 10)
def FU4(r: Nat, s: Nat, q: Nat, p: Nat) -> Real:
    return sum(uU(p, i) * FU3(min(r, s), max(r, s), q, i) for i in range(nFU))
def fnu(i: Nat, j: Nat, a: Nat) -> Real:
    return gk(i, j) * (2 * pi / (ga(i) + ga(j)) * fb((ga(i) + ga(j)) * sq3(gp(i, j, 0) - nX(a, 0), gp(i, j, 1) - nX(a, 1), gp(i, j, 2) - nX(a, 2))))
def fte(i: Nat, j: Nat) -> Real:
    t = lof(11)
    return gk(t, t) * (gk(i, j) * fco(ga(t) + ga(t), ga(i) + ga(j), sq3(gp(t, t, 0) - gp(i, j, 0), gp(t, t, 1) - gp(i, j, 1), gp(t, t, 2) - gp(i, j, 2))))
def uT(p: Nat) -> Real:
    return sum(uU(p, i) * sum(uU(p, j) * gkin(lof(8) + i, lof(8) + j) for j in range(lln(8))) for i in range(lln(8)))
def uN(p: Nat, a: Nat) -> Real:
    return sum(uU(p, i) * sum(uU(p, j) * fnu(lof(8) + i, lof(8) + j, a) for j in range(lln(8))) for i in range(lln(8)))
def uE(p: Nat) -> Real:
    return sum(uU(p, i) * sum(uU(p, j) * fte(lof(8) + i, lof(8) + j) for j in range(lln(8))) for i in range(lln(8)))
uC = Enn() + 2 * sum(uT(p) - sum(nZ(a) * uN(p, a) for a in range(5)) for p in range(10)) + 2 * sum(FU4(q, q, p, p) for p in range(10) for q in range(10)) - sum(FU4(q, p, q, p) for p in range(10) for q in range(10))
uB = show(uC + (sum(nZ(a) * fnu(lof(11), lof(11), a) for a in range(5)) - 2 * sum(uE(p) for p in range(10)) + gkin(lof(11), lof(11)) / 5496.92154) / gov(lof(11), lof(11)))
assert all(0 < uW(i, i) for i in range(10))
assert 0 < gov(lof(11), lof(11))

assert -128.86 <= lB and uB < -108.668
```

The certificate's arrays, by value or by size: dla: 6558; dx: 6558 × 3; gtag: 6558; gc: 6558; lof = [0, 639, 721, 2954, 3104, 3115, 4087, 4192, 4200, 0, 137, 4324]; lln = [639, 82, 2233, 150, 11, 972, 105, 8, 124, 137, 75, 1]; pid: 137 × 137; pa: 9453; pb: 9453; cp: 26 × 75; w1: 11; cf: 50 × 137; cu: 10 × 124; ox: 2103117 × 4; os: 2103117; oc: 2103117; og: 2103117; gr: 36678; gn: 36678; go: 36679; gl: 3065182; sB = [0.07, 0.001, 0.28, 0.16100136, 0.2]; cs: 2 × 112 × 639; La: 2 × 112; bP: 214 × 639; bZ: 214 × 214; bPt: 2 × 150; bZt = [[-0.4120400281112274, -0.27868314045732184], [-0.2784521026224739, 0.13200942487043008]]; lam = [1.080895627374951, 0.0]; Ld: 3 × 2501 × 1439; rk = [[158, 30], [1439, 660], [1434, 662]]; ppar: 2501; mesh: 7658; hq: 5 × 3; hl: 5 × 3; rB: 11; pr: 8; pn = [6558, 50, 26, 112, 2, 31455, 2103117, 7657, 36678].

The calls to `show` printed:

```text
[0.8730480965429500174058609 +/- 1.62e-26]
[0.2000000000000000111022302 +/- 4.63e-26]
[-128.8552125558804406887776 +/- 2.87e-23]
[-108.6687444032075135521601 +/- 1.03e-23]
```

## Proof

Comments that start with `-->` or `/->` are Lean's own output: what is new in the first goal and its hypotheses before the next tactic, apart from very long entries. In them, … is a subterm that hasn't changed since that goal or hypothesis was last shown.

```lean
-- Left out here: 1279 repetitive declarations (Config, unit, unitOf, …, pt).
section
noncomputable section
open QM Finset Real Numerics
namespace My
@[simp] lemma pt_ap (p : ℕ → ℝ) (k : Fin 3) : pt p k = p k := by fin_cases k <;> rfl
lemma nsq (x : Space) : ‖x‖ ^ 2 = x 0 ^ 2 + x 1 ^ 2 + x 2 ^ 2 := by
  simp [EuclideanSpace.norm_sq_eq, Fin.sum_univ_three]
lemma pt_d (p q : ℕ → ℝ) : ‖pt p - pt q‖ ^ 2 = sq3 (p 0 - q 0) (p 1 - q 1) (p 2 - q 2) := by
  simp [nsq, sq3]; ring
def G (a : ℝ) (P : Space) (x : Space) : ℝ := exp (-a * ‖x - P‖ ^ 2)
def TG (a : ℝ) (P : Space) (x : Space) : ℝ := (3 * a - 2 * a ^ 2 * ‖x - P‖ ^ 2) * G a P x
def ip (f g : Fn) : ℝ := ∫ x, f x * g x
def T (f g : Fn) : ℝ := form₁ (fun _ => 0) f g
def pv (V f : Fn) : ℝ := ∫ x, V x * f x ^ 2
def lc (n : ℕ) (c : ℕ → ℝ) (f : ℕ → Fn) (x : Space) : ℝ := ∑ i ∈ range n, c i * f i x
variable {a b : ℝ} {P Q : Space} {u v : Fn} {f h : ℕ → Fn} {n m : ℕ} {c d : ℕ → ℝ}
@[fun_prop] lemma tG (ha : 0 < a) : Trial (G a P) := by unfold G; fun_prop (disch := positivity)
@[fun_prop] lemma tTG (ha : 0 < a) : Trial (TG a P) := by have := tG (P := P) ha; unfold TG; /-> this : Trial (G a P)  ⊢ Trial fun x => (3 * a - 2 * a ^ 2 * ‖x - P‖ ^ 2) * G a P x -/ fun_prop
lemma G_pos (x) : 0 < G a P x := exp_pos _
@[fun_prop] lemma tlc (hf : ∀ i, Trial (f i)) : Trial (lc n c f) := by unfold lc; fun_prop
lemma ip_comm (u v) : ip u v = ip v u := by simp only [ip, mul_comm]
lemma ip_self (u) : ip u u = ∫ x, u x ^ 2 := by simp only [ip, sq]
lemma ip_nn (u) : 0 ≤ ip u u := integral_nonneg fun _ => mul_self_nonneg _
lemma T_comm (u v) : T u v = T v u := by simp only [T, form₁, mul_comm]
lemma T_self (hu : Trial u) : T u u = (∫ x, gradSq u x) / 2 := by
  rw [T, form₁_self (by fun_prop) hu]; simp
lemma ip_lc (hf : ∀ i, Trial (f i)) (hu : Trial u) : ip (lc n c f) u = ∑ i ∈ range n, c i * ip (f i) u := by
  simp only [ip, lc, sum_mul, mul_assoc]
  --> ⊢ ∫ (x : Space), ∑ x_1 ∈ range n, c x_1 * (f x_1 x * u x) = ∑ i ∈ range n, c i * ∫ (x : Space), f i x * u x
  rw [integral_finsetSum _ (fun i _ => by fun_prop)]; /-> ⊢ ∑ i ∈ range n, ∫ (a : Space), c i * (f i a * u a) = ∑ i ∈ range n, c i * ∫ (x : Space), f i x * u x -/ simp only [integral_const_mul]
lemma ip_lc' (hf : ∀ i, Trial (f i)) (hu : Trial u) : ip u (lc n c f) = ∑ i ∈ range n, c i * ip u (f i) := by
  simp only [ip_comm u, ip_lc hf hu]
lemma ip_ll (hf : ∀ i, Trial (f i)) (hh : ∀ i, Trial (h i)) :
    ip (lc n c f) (lc m d h) = ∑ i ∈ range n, c i * ∑ j ∈ range m, d j * ip (f i) (h j) := by
  simp only [ip_lc hf (tlc hh), ip_lc' hh (hf _)]
lemma quad_eq (A) : quad n A c = ∑ i ∈ range n, c i * ∑ j ∈ range n, c j * A i j := by
  simp only [quad, mul_sum]; /-> ⊢ ∑ i ∈ range n, ∑ j ∈ range n, c i * A i j * c j = ∑ x ∈ range n, ∑ i ∈ range n, c x * (c i * A x i) -/ exact sum_congr rfl fun _ _ => sum_congr rfl fun _ _ => by ring
lemma ip_q (hf : ∀ i, Trial (f i)) (hh : ∀ i, Trial (h i)) :
    ip (lc n c f) (lc n c h) = quad n (fun i j => ip (f i) (h j)) c := by rw [ip_ll hf hh, quad_eq]
lemma ip_sub {w : Fn} (hu : Trial u) (hv : Trial v) (hw : Trial w) : ip w (fun x => u x - v x) = ip w u - ip w v := by
  simp only [ip, mul_sub]; exact integral_sub (by fun_prop) (by fun_prop)
lemma ip_sub2 (hu : Trial u) (hv : Trial v) : ip (fun x => u x - v x) (fun x => u x - v x) = ip u u - 2 * ip v u + ip v v := by
  rw [ip_sub hu hv (by fun_prop), ip_comm _ u, ip_comm _ v, ip_sub hu hv hu, ip_sub hu hv hv, ip_comm u v]; ring
lemma T_lc (hf : ∀ i, Trial (f i)) (hu : Trial u) : T (lc n c f) u = ∑ i ∈ range n, c i * T (f i) u := by
  have := form₁_sum_sum (V := fun _ => 0) (u := f) (w := fun _ : ℕ => u) (by fun_prop) (range n) {0} c (fun _ => 1) (fun i _ => hf i) (fun _ _ => hu)
  --> this : (form₁ (fun x => 0) (fun x => ∑ i ∈ range n, c i * f i x) fun x => ∑ j ∈ {0}, 1 * u x) = ∑ i ∈ range n, ∑ j ∈ {0}, c i * form₁ (fun x => 0) (f i) u * 1
  unfold lc; /-> ⊢ T (fun x => ∑ i ∈ range n, c i * f i x) u = ∑ i ∈ range n, c i * T (f i) u -/ simpa [T] using this
lemma T_sub2 (hu : Trial u) (hv : Trial v) : T (fun x => u x - v x) (fun x => u x - v x) = T u u - 2 * T v u + T v v := by
  have h : ∀ i ∈ (univ : Finset (Fin 2)), Trial (![u, v] i) := by intro i _; /-> i : Fin 2;  a✝ : i ∈ univ -/ fin_cases i <;> assumption
  have := form₁_sum_sum (V := fun _ => 0) (by fun_prop) _ _ ![1, -1] ![1, -1] h h
  --> this : (form₁ (fun x => 0) (fun x => ∑ i, ![1, -1] i * ![u, v] i x) fun x => ∑ j, ![1, -1] j * ![u, v] j x) = ∑ i, ∑ j, ![1, -1] i * form₁ (fun x => 0) (![u, v] i) (![u, v] j) * ![1, -1] j
  simp [← sub_eq_add_neg] at this
  --> this : (form₁ (fun x => 0) (fun x => u x - v x) fun x => u x - v x) = form₁ (fun x => 0) u u - form₁ (fun x => 0) v u - (form₁ (fun x => 0) u v - form₁ (fun x => 0) v v)
  have e := T_comm u v
  --> e : T u v = T v u
  unfold T at *; /-> e : form₁ (fun x => 0) u v = form₁ (fun x => 0) v u  ⊢ (form₁ (fun x => 0) (fun x => u x - v x) fun x => u x - v x) = form₁ (fun x => 0) u u - 2 * form₁ (fun x => 0) v u + form₁ (fun x => 0) v v -/ linarith
lemma G_mul (ha : 0 < a) (hb : 0 < b) (x) : G a P x * G b Q x = exp (-(a * b / (a + b)) * ‖P - Q‖ ^ 2) * G (a + b) (productCentre a P b Q) x := by
  simp only [G, ← exp_add, nsq, productCentre, PiLp.sub_apply]; congr 1; field_simp; ring
lemma qd0 (p x) : qm_gauss_derivative 0 p x = 1 := by rw [qm_gauss_derivative]; simp
lemma qd1 (p x) : qm_gauss_derivative 1 p x = -2 * p * x := by rw [qm_gauss_derivative]; simp
lemma qd2 (p x) : qm_gauss_derivative 2 p x = 4 * p ^ 2 * x ^ 2 - 2 * p := by rw [qm_gauss_derivative]; simp [qd0, qd1]; ring
lemma qd4 (p x) : qm_gauss_derivative 4 p x = 16 * p ^ 4 * x ^ 4 - 48 * p ^ 3 * x ^ 2 + 12 * p ^ 2 := by
  rw [qm_gauss_derivative]; simp [qd2]; rw [qm_gauss_derivative]; simp [qd2, qd1]; ring
lemma G_h (x) : G a P x = hermiteGauss a 0 (P - x) := by simp [G, hermiteGauss, qd0, norm_sub_rev]
lemma h0 (X) : hermiteGauss a 0 X = exp (-a * ‖X‖ ^ 2) := by simp [hermiteGauss, qd0]
def l2 (i : ℕ) : Fin 3 → ℕ := fun k => if k.val = i then 2 else 0
lemma TG_h : TG a P = lc 3 (fun _ => -1 / 2) fun i x => hermiteGauss a (l2 i) (P - x) := by
  ext x; simp [TG, G, lc, sum_range_succ, hermiteGauss, l2, Fin.prod_univ_three, qd0, qd2, norm_sub_rev P]
  --> x : Space
  --> ⊢ (3 * a - 2 * a ^ 2 * ‖x - P‖ ^ 2) * rexp (-(a * ‖x - P‖ ^ 2)) = -1 / 2 * ((4 * a ^ 2 * (P.ofLp 0 - x.ofLp 0) ^ 2 - 2 * a) * rexp (-(a * ‖x - P‖ ^ 2))) + -1 / 2 * ((4 * a ^ 2 * (P.ofLp 1 - x.ofLp 1) ^ 2 - 2 * a) * rexp (-(a * ‖x - P‖ ^ 2))) + -1 / 2 * ((4 * a ^ 2 * (P.ofLp 2 - x.ofLp 2) ^ 2 - 2 * a) * rexp (-(a * ‖x - P‖ ^ 2)))
  generalize exp _ = e; simp [nsq]; /-> e : ℝ  ⊢ (3 * a - 2 * a ^ 2 * ((x.ofLp 0 - P.ofLp 0) ^ 2 + (x.ofLp 1 - P.ofLp 1) ^ 2 + (x.ofLp 2 - P.ofLp 2) ^ 2)) * e = -1 / 2 * (… * e) + -1 / 2 * (… * e) + -1 / 2 * (… * e) -/ ring
lemma cub_eq (ha : 0 ≤ a) : cub a = √a ^ 3 := by rw [pow_succ, sq_sqrt ha, cub]
lemma fov_eq (ha : 0 < a) (hb : 0 < b) (d) : fov a b d = √(π / (a + b)) ^ 3 * exp (-(a * b / (a + b)) * d) := by
  simp only [fov, cpi]; /-> ⊢ cub (π / (a + b)) * rexp (-(a * b / (a + b)) * d) = √(π / (a + b)) ^ 3 * rexp (-(a * b / (a + b)) * d) -/ rw [cub_eq (by positivity)]
lemma ip_GG (ha : 0 < a) (hb : 0 < b) : ip (G a P) (G b Q) = fov a b (‖P - Q‖ ^ 2) := by
  simp only [ip, G_h]; rw [hermiteGauss_overlap ha hb.le, fov_eq ha hb]; /-> ⊢ (-1) ^ (0 0 + 0 1 + 0 2) * √(π / (a + b)) ^ 3 * hermiteGauss (a * b / (a + b)) (0 + 0) (P - Q) = √(π / (a + b)) ^ 3 * rexp (-(a * b / (a + b)) * ‖P - Q‖ ^ 2) -/ simp [h0]
lemma ip_TG (ha : 0 < a) (hb : 0 < b) : ip (TG a P) (G b Q) = fkin a b (‖P - Q‖ ^ 2) := by
  rw [TG_h, ip_lc (fun i => by fun_prop (disch := positivity)) (tG hb)]
  --> ⊢ ∑ i ∈ range 3, -1 / 2 * ip (fun x => hermiteGauss a (l2 i) (P - x)) (G b Q) = fkin a b (‖P - Q‖ ^ 2)
  simp only [ip, G_h, hermiteGauss_overlap ha hb.le, fkin, fov_eq ha hb]
  --> ⊢ ∑ x ∈ range 3, -1 / 2 * ((-1) ^ (0 0 + 0 1 + 0 2) * √(π / (a + b)) ^ 3 * hermiteGauss (a * b / (a + b)) (l2 x + 0) (P - Q)) = a * b / (a + b) * (3 - 2 * (a * b / (a + b)) * ‖P - Q‖ ^ 2) * (√(π / (a + b)) ^ 3 * rexp (-(a * b / (a + b)) * ‖P - Q‖ ^ 2))
  generalize a * b / (a + b) = m
  --> m : ℝ
  --> ⊢ ∑ x ∈ range 3, -1 / 2 * (… * hermiteGauss m (l2 x + 0) (P - Q)) = m * (3 - 2 * m * ‖P - Q‖ ^ 2) * (√(π / (a + b)) ^ 3 * rexp (-m * ‖P - Q‖ ^ 2))
  simp [sum_range_succ, hermiteGauss, l2, Fin.prod_univ_three, qd0, qd2]
  --> ⊢ -1 / 2 * (√(π / (a + b)) ^ 3 * ((4 * m ^ 2 * (P.ofLp 0 - Q.ofLp 0) ^ 2 - 2 * m) * rexp (-(m * ‖P - Q‖ ^ 2)))) + -1 / 2 * (√(π / (a + b)) ^ 3 * ((4 * m ^ 2 * (P.ofLp 1 - Q.ofLp 1) ^ 2 - 2 * m) * rexp (-(m * ‖P - Q‖ ^ 2)))) + -1 / 2 * (√(π / (a + b)) ^ 3 * ((4 * m ^ 2 * (P.ofLp 2 - Q.ofLp 2) ^ 2 - 2 * m) * rexp (-(m * ‖P - Q‖ ^ 2)))) = m * (3 - 2 * m * ‖P - Q‖ ^ 2) * (√(π / (a + b)) ^ 3 * rexp (-(m * ‖P - Q‖ ^ 2)))
  generalize exp _ = e; simp [nsq]; /-> e : ℝ  ⊢ -1 / 2 * (√(π / (a + b)) ^ 3 * (… * e)) + -1 / 2 * (√(π / (a + b)) ^ 3 * (… * e)) + -1 / 2 * (√(π / (a + b)) ^ 3 * (… * e)) = m * (3 - 2 * m * ((P.ofLp 0 - Q.ofLp 0) ^ 2 + (P.ofLp 1 - Q.ofLp 1) ^ 2 + (P.ofLp 2 - Q.ofLp 2) ^ 2)) * (√(π / (a + b)) ^ 3 * e) -/ ring
lemma ip_TT (ha : 0 < a) (hb : 0 < b) : ip (TG a P) (TG b Q) = ftt a b (‖P - Q‖ ^ 2) := by
  rw [TG_h, TG_h, ip_ll (fun i => by fun_prop (disch := positivity)) (fun i => by fun_prop (disch := positivity))]
  --> ⊢ (∑ i ∈ range 3, -1 / 2 * ∑ j ∈ range 3, -1 / 2 * ip (fun x => hermiteGauss a (l2 i) (P - x)) fun x => hermiteGauss b (l2 j) (Q - x)) = ftt a b (‖P - Q‖ ^ 2)
  simp only [ip, hermiteGauss_overlap ha hb.le, ftt, fov_eq ha hb]
  --> ⊢ ∑ x ∈ range 3, -1 / 2 * ∑ x_1 ∈ range 3, -1 / 2 * ((-1) ^ (l2 x_1 0 + l2 x_1 1 + l2 x_1 2) * √(π / (a + b)) ^ 3 * hermiteGauss (a * b / (a + b)) (l2 x + l2 x_1) (P - Q)) = a * b / (a + b) * (a * b / (a + b)) * (15 - 20 * (a * b / (a + b)) * ‖P - Q‖ ^ 2 + 4 * (a * b / (a + b) * ‖P - Q‖ ^ 2) ^ 2) * (√(π / (a + b)) ^ 3 * rexp (-(a * b / (a + b)) * ‖P - Q‖ ^ 2))
  generalize a * b / (a + b) = m
  --> m : ℝ
  --> ⊢ ∑ x ∈ range 3, -1 / 2 * ∑ x_1 ∈ range 3, -1 / 2 * (… * hermiteGauss m (l2 x + l2 x_1) (P - Q)) = m * m * (15 - 20 * m * ‖P - Q‖ ^ 2 + 4 * (m * ‖P - Q‖ ^ 2) ^ 2) * (√(π / (a + b)) ^ 3 * rexp (-m * ‖P - Q‖ ^ 2))
  simp [sum_range_succ, hermiteGauss, l2, Fin.prod_univ_three, qd0, qd2, qd4]
  generalize exp _ = e; simp [nsq]; /-> e : ℝ  ⊢ (long) -/ ring
lemma G_gto : G a P = gto a P 0 := by ext x; simp [G, gto]
lemma T_lap (hu : Trial u) (hp : ∀ k, Trial (pd (unit k) u)) (hv : Trial v) : T u v = -ip (lap u) v / 2 := by
  rw [T, form₁_eq (by fun_prop) hu hv]
  --> ⊢ ∑ k, (∫ (x : Space), pd (unit k) u x * pd (unit k) v x) / 2 + ∫ (x : Space), 0 * (u x * v x) = -ip (lap u) v / 2
  simp only [by_parts (hp _).tempered hv, ip, lap, sum_mul]
  --> ⊢ ∑ x, (-∫ (x_1 : Space), pd (unit x) (pd (unit x) u) x_1 * v x_1) / 2 + ∫ (x : Space), 0 * (u x * v x) = (-∫ (x : Space), ∑ i, pd (unit i) (pd (unit i) u) x * v x) / 2
  rw [integral_finsetSum _ (fun k _ => by have := Rapid.pd (hp k) (unit k); /-> k : Fin 3;  x✝ : k ∈ univ;  this : Rapid (pd (unit k) (pd (unit k) u))  ⊢ Integrable (fun x => pd (unit k) (pd (unit k) u) x * v x) volume -/ fun_prop)]
  --> ⊢ … = (-∑ i, ∫ (a : Space), pd (unit i) (pd (unit i) u) a * v a) / 2
  simp [← sum_div]
lemma T_G (ha : 0 < a) (hu : Trial u) : T (G a P) u = ip (TG a P) u := by
  rw [T_lap (tG ha) (fun k => by rw [G_gto]; fun_prop (disch := positivity)) hu, G_gto, lap_gto, ip, ip, ← integral_neg, ← integral_div]
  --> ⊢ ∫ (a_1 : Space), -((∑ k, (↑(0 k) * (↑(0 k) - 1) * gto a P (Function.update 0 k (0 k - 2)) a_1 - 2 * a * (2 * ↑(0 k) + 1) * gto a P 0 a_1 + 4 * a ^ 2 * gto a P (Function.update 0 k (0 k + 2)) a_1)) * u a_1) / 2 = ∫ (x : Space), TG a P x * u x
  congr 1; ext x; simp [gto, TG, G, Fin.sum_univ_three, Fin.prod_univ_three]
  --> x : Space
  --> ⊢ -((-(2 * a * rexp (-(a * ‖x - P‖ ^ 2))) + 4 * a ^ 2 * ((x.ofLp 0 - P.ofLp 0) ^ 2 * rexp (-(a * ‖x - P‖ ^ 2))) + (-(2 * a * rexp (-(a * ‖x - P‖ ^ 2))) + 4 * a ^ 2 * ((x.ofLp 1 - P.ofLp 1) ^ 2 * rexp (-(a * ‖x - P‖ ^ 2)))) + (-(2 * a * rexp (-(a * ‖x - P‖ ^ 2))) + 4 * a ^ 2 * ((x.ofLp 2 - P.ofLp 2) ^ 2 * rexp (-(a * ‖x - P‖ ^ 2))))) * u x) / 2 = (3 * a - 2 * a ^ 2 * ‖x - P‖ ^ 2) * rexp (-(a * ‖x - P‖ ^ 2)) * u x
  generalize exp _ = e; simp [nsq]; /-> e : ℝ  ⊢ -((-(2 * a * e) + 4 * a ^ 2 * ((x.ofLp 0 - P.ofLp 0) ^ 2 * e) + (-(2 * a * e) + 4 * a ^ 2 * ((x.ofLp 1 - P.ofLp 1) ^ 2 * e)) + (-(2 * a * e) + 4 * a ^ 2 * ((x.ofLp 2 - P.ofLp 2) ^ 2 * e))) * u x) / 2 = (3 * a - 2 * a ^ 2 * ((x.ofLp 0 - P.ofLp 0) ^ 2 + (x.ofLp 1 - P.ofLp 1) ^ 2 + (x.ofLp 2 - P.ofLp 2) ^ 2)) * e * u x -/ ring
lemma hC0 (X) : hermiteCoulomb 0 a 0 X = boys 0 (a * ‖X‖ ^ 2) := by
  simp only [hermiteCoulomb, boys, h0]; congr 1; ext w; simp; ring
lemma fb_eq (x) : fb x = boys 0 x := …  -- left out, as it's much like another proof
def co (u v : Fn) : ℝ := ∫ x, ∫ y, u x * v y / ‖x - y‖
lemma co_GG (ha : 0 < a) (hb : 0 < b) : co (G a P) (G b Q) = fco a b (‖P - Q‖ ^ 2) := by
  simp only [co, G_h]; rw [hermiteGauss_repulsion ha hb]; /-> ⊢ 2 * π ^ 2 * √(π / (a + b)) / (a * b) * ((-1) ^ (0 0 + 0 1 + 0 2) * hermiteCoulomb 0 (a * b / (a + b)) (0 + 0) (P - Q)) = fco a b (‖P - Q‖ ^ 2) -/ simp [fco, fb_eq, hC0, cpi]
lemma co_ll (hf : ∀ i, Trial (f i)) (hh : ∀ i, Trial (h i)) :
    co (lc n c f) (lc m d h) = ∑ i ∈ range n, c i * ∑ j ∈ range m, d j * co (f i) (h j) :=
  repulsion_sum_sum _ _ _ _ (fun i _ => (hf i).rapid) fun i _ => (hh i).rapid
lemma ga_pos (i) : 0 < ga i := exp_pos _
lemma ga2 (i j) : 0 < ga i + ga j := add_pos (ga_pos _) (ga_pos _)
def g (i : ℕ) (x : Space) : ℝ := G (ga i) (pt (gx i)) x
def tg (i : ℕ) (x : Space) : ℝ := TG (ga i) (pt (gx i)) x
@[fun_prop] lemma t_g (i) : Trial (g i) := tG (ga_pos i)
@[fun_prop] lemma t_tg (i) : Trial (tg i) := tTG (ga_pos i)
lemma gd_eq (i j) : gd i j = ‖pt (gx i) - pt (gx j)‖ ^ 2 := by rw [pt_d]; /-> ⊢ gd i j = sq3 (gx i 0 - gx j 0) (gx i 1 - gx j 1) (gx i 2 - gx j 2) -/ rfl
lemma gov_eq (i j) : gov i j = ip (g i) (g j) := by rw [gov, gd_eq]; /-> ⊢ fov (ga i) (ga j) (‖pt (gx i) - pt (gx j)‖ ^ 2) = ip (g i) (g j) -/ exact (ip_GG (ga_pos _) (ga_pos _)).symm
lemma gkin_eq (i j) : gkin i j = ip (tg i) (g j) := by rw [gkin, gd_eq]; /-> ⊢ fkin (ga i) (ga j) (‖pt (gx i) - pt (gx j)‖ ^ 2) = ip (tg i) (g j) -/ exact (ip_TG (ga_pos _) (ga_pos _)).symm
lemma T_g (i) (hu : Trial u) : T (g i) u = ip (tg i) u := T_G (ga_pos _) hu
lemma g_mul (i j x) : g i x * g j x = gk i j * G (ga i + ga j) (pt (gp i j)) x := by
  rw [g, g, G_mul (ga_pos _) (ga_pos _), gk, gd_eq]; congr 2; ext k; /-> k : Fin 3  ⊢ (productCentre (ga i) (pt (gx i)) (ga j) (pt (gx j))).ofLp k = (pt (gp i j)).ofLp k -/ simp [productCentre, gp]
/-- Combinations of the Gaussians of list `l`. -/
def L (l : ℕ) (c : ℕ → ℝ) (x : Space) : ℝ := lc (lln l) c (fun i => g (lof l + i)) x
def TL (l : ℕ) (c : ℕ → ℝ) (x : Space) : ℝ := lc (lln l) c (fun i => tg (lof l + i)) x
def V (l : ℕ) (x : Space) : ℝ := L l (fun i => gc (lof l + i)) x
@[fun_prop] lemma tL (l c) : Trial (L l c) := tlc fun _ => t_g _
@[fun_prop] lemma tTL (l c) : Trial (TL l c) := tlc fun _ => t_tg _
@[fun_prop] lemma tV (l) : Trial (V l) := tL _ _
lemma T_L (l c) (hu : Trial u) : T (L l c) u = ip (TL l c) u := by
  unfold L TL; rw [T_lc (fun _ => t_g _) hu, ip_lc (fun _ => t_tg _) hu]; /-> ⊢ ∑ i ∈ range (lln l), c i * T (g (lof l + i)) u = ∑ i ∈ range (lln l), c i * ip (tg (lof l + i)) u -/ simp only [T_g _ hu]
lemma ip_LL (l c d) : ip (L l c) (L l d) = ∑ i ∈ range (lln l), c i * ∑ j ∈ range (lln l), d j * gov (lof l + i) (lof l + j) := by
  simp only [gov_eq]; /-> ⊢ ip (L l c) (L l d) = ∑ x ∈ range (lln l), c x * ∑ x_1 ∈ range (lln l), d x_1 * ip (g (lof l + x)) (g (lof l + x_1)) -/ exact ip_ll (fun _ => t_g _) fun _ => t_g _
lemma lc_lc (C : ℕ → ℕ → ℝ) : lc m d (fun j => lc n (C j) f) = lc n (fun i => ∑ j ∈ range m, d j * C j i) f := by
  ext x; simp only [lc, mul_sum, sum_mul, mul_assoc]; /-> x : Space  ⊢ ∑ i ∈ range m, ∑ i_1 ∈ range n, d i * (C i i_1 * f i_1 x) = ∑ x_1 ∈ range n, ∑ x_2 ∈ range m, d x_2 * (C x_2 x_1 * f x_1 x) -/ exact sum_comm
lemma pack (F : Ga.Facts) {l i j} (hl : l < 3) (hi : i < lln (l + 8)) (hj : j < lln (l + 8)) (o x) :
    pid i j < tri (lln (l + 8)) ∧ g (o + i) x * g (o + j) x = g (o + pa (pid i j)) x * g (o + pb (pid i j)) x := by
  obtain ⟨a, ⟨b, c⟩ | ⟨b, c⟩⟩ := F.1 l hl i hi j hj <;> simp [a, b, c, mul_comm]
lemma pv_lc (hf : ∀ i, Trial (f i)) (hu : Trial u) : pv (lc n c f) u = ∑ i ∈ range n, c i * pv (f i) u :=
  ip_lc (u := fun x => u x ^ 2) hf (by simp only [sq]; /-> ⊢ Trial fun x => u x * u x -/ fun_prop)
lemma quad_kd (t : ℕ → ℝ) : quad n (fun i j => t i * kd i j) c = ∑ i ∈ range n, t i * c i ^ 2 := by
  refine sum_congr rfl fun i hi => ?_; simp [kd, mem_range.1 hi]; ring
lemma quad_kd1 : quad n kd c = ∑ i ∈ range n, c i ^ 2 := by simpa using quad_kd (n := n) (c := c) fun _ => 1
lemma quad_gram (A B : ℕ → ℕ → ℝ) : quad n (fun i j => ∑ k ∈ range m, A i k * B j k) c =
    ∑ k ∈ range m, (∑ i ∈ range n, c i * A i k) * ∑ i ∈ range n, c i * B i k := by
  rw [quad_sum]; refine sum_congr rfl fun k _ => ?_
  rw [sum_mul_sum]; exact sum_congr rfl fun _ _ => sum_congr rfl fun _ _ => by ring
end My
end
end

-- Module Gr
section
noncomputable section
open QM Finset Real Numerics
set_option maxHeartbeats 1000000
namespace My
open Filter Topology
variable {u σ : Fn}
lemma fub (hu : Test u) (F : ℝ → Space → ℝ) (hF : Continuous fun p : Space × ℝ => F p.2 p.1) {μ : ℝ} (h : 0 ≤ μ) :
    ∫ x, u x * ∫ t in (0 : ℝ)..μ, F t x = ∫ t in Set.Ioc 0 μ, ∫ x, u x * F t x := by
  simp only [intervalIntegral.integral_of_le h, ← integral_const_mul]
  --> ⊢ ∫ (x : Space), ∫ (a : ℝ) in Set.Ioc 0 μ, u x * F a x ∂volume = …
  apply integral_integral_swap
  --> ⊢ Integrable (Function.uncurry fun x y => u x * F y x) (volume.prod (volume.restrict (Set.Ioc 0 μ)))
  have c : Continuous fun p : Space × ℝ => u p.1 * F p.2 p.1 := (hu.continuous.comp continuous_fst).mul hF
  have i := c.continuousOn.integrableOn_compact (μ := volume.prod volume) (IsCompact.prod hu.compact (isCompact_Icc (a := 0) (b := μ)))
  --> i : IntegrableOn (fun p => u p.1 * F p.2 p.1) (tsupport u ×ˢ Set.Icc 0 μ) (volume.prod volume)
  have j := i.of_forall_diff_eq_zero (t := Set.univ ×ˢ Set.Ioc 0 μ) (MeasurableSet.univ.prod measurableSet_Ioc) (by
    --> ⊢ ∀ x ∈ Set.univ ×ˢ Set.Ioc 0 μ \ tsupport u ×ˢ Set.Icc 0 μ, u x.1 * F x.2 x.1 = 0
    rintro ⟨x, t⟩ ⟨⟨-, a⟩, b⟩
    --> x : Space;  t : ℝ;  b : (x, t) ∉ tsupport u ×ˢ Set.Icc 0 μ;  a : (x, t).2 ∈ Set.Ioc 0 μ
    --> ⊢ u (x, t).1 * F (x, t).2 (x, t).1 = 0
    have : u x = 0 := image_eq_zero_of_notMem_tsupport fun k => b ⟨k, a.1.le, a.2⟩
    simp [this])
  --> j : IntegrableOn (fun p => u p.1 * F p.2 p.1) (Set.univ ×ˢ Set.Ioc 0 μ) (volume.prod volume)
  rwa [IntegrableOn, ← Measure.prod_restrict, Measure.restrict_univ] at j
lemma lap_soft (hu : Test u) (P : Space) {μ : ℝ} (h : 0 < μ) :
    ∫ x, lap u x * softCoulomb μ ‖x - P‖ = -4 / √π * ∫ y : Space, u (μ⁻¹ • y + P) * exp (-1 * ‖y‖ ^ 2) := by
  simp only [softCoulomb, mul_left_comm _ (2 / √π), integral_const_mul]
  --> ⊢ 2 / √π * ∫ (a : Space), lap u a * ∫ (t : ℝ) in 0..μ, rexp (-t ^ 2 * ‖a - P‖ ^ 2) = …
  rw [fub hu.lap _ (by fun_prop) h.le]
  --> ⊢ 2 / √π * ∫ (t : ℝ) in Set.Ioc 0 μ, ∫ (x : Space), lap u x * rexp (-t ^ 2 * ‖x - P‖ ^ 2) = …
  rw [setIntegral_congr_fun measurableSet_Ioc (g := fun t => ∫ x, u x * (-2 * TG (t ^ 2) P x)), ← fub hu _ (by unfold TG G; fun_prop) h.le]
  --> ⊢ 2 / √π * ∫ (x : Space), u x * ∫ (t : ℝ) in 0..μ, -2 * TG (t ^ 2) P x = …
  · have this (x) : ∫ t in (0 : ℝ)..μ, -2 * TG (t ^ 2) P x = -2 * μ ^ 3 * G (μ ^ 2) P x := by
      rw [intervalIntegral.integral_eq_sub_of_hasDerivAt (f := fun t => -2 * t ^ 3 * exp (-t ^ 2 * ‖x - P‖ ^ 2))]
      --> ⊢ -2 * μ ^ 3 * rexp (-μ ^ 2 * ‖x - P‖ ^ 2) - -2 * 0 ^ 3 * rexp (-0 ^ 2 * ‖x - P‖ ^ 2) = -2 * μ ^ 3 * G (μ ^ 2) P x
      · simp [G]
      --> ⊢ ∀ x_1 ∈ Set.uIcc 0 μ, HasDerivAt (fun t => -2 * t ^ 3 * rexp (-t ^ 2 * ‖x - P‖ ^ 2)) (-2 * TG (x_1 ^ 2) P x) x_1
      · intro t _
        --> t : ℝ;  a✝ : t ∈ Set.uIcc 0 μ
        --> ⊢ HasDerivAt (fun t => -2 * t ^ 3 * rexp (-t ^ 2 * ‖x - P‖ ^ 2)) (-2 * TG (t ^ 2) P x) t
        refine (((hasDerivAt_pow 3 t).const_mul (-2)).fun_mul (((hasDerivAt_pow 2 t).fun_neg.mul_const (‖x - P‖ ^ 2)).exp)).congr_deriv ?_
        --> ⊢ -2 * (↑3 * t ^ (3 - 1)) * rexp (-t ^ 2 * ‖x - P‖ ^ 2) + -2 * t ^ 3 * (rexp (-t ^ 2 * ‖x - P‖ ^ 2) * (-(↑2 * t ^ (2 - 1)) * ‖x - P‖ ^ 2)) = -2 * TG (t ^ 2) P x
        simp [TG, G]; /-> ⊢ -(2 * (3 * t ^ 2) * rexp (-(t ^ 2 * ‖x - P‖ ^ 2))) + 2 * t ^ 3 * (rexp (-(t ^ 2 * ‖x - P‖ ^ 2)) * (2 * t * ‖x - P‖ ^ 2)) = -(2 * ((3 * t ^ 2 - 2 * (t ^ 2) ^ 2 * ‖x - P‖ ^ 2) * rexp (-(t ^ 2 * ‖x - P‖ ^ 2)))) -/ ring
      --> ⊢ IntervalIntegrable (fun t => -2 * TG (t ^ 2) P x) volume 0 μ
      · exact Continuous.intervalIntegrable (by unfold TG G; fun_prop) _ _
    simp only [this, mul_left_comm (u _), integral_const_mul]
    --> ⊢ 2 / √π * (-2 * μ ^ 3 * ∫ (a : Space), u a * G (μ ^ 2) P a) = …
    have s := Measure.integral_comp_inv_smul_of_nonneg volume (fun x => u (x + P) * G (μ ^ 2) P (x + P)) h.le
    --> s : ∫ (x : Space), u (μ⁻¹ • x + P) * G (μ ^ 2) P (μ⁻¹ • x + P) = μ ^ Module.finrank ℝ Space • ∫ (x : Space), u (x + P) * G (μ ^ 2) P (x + P)
    rw [integral_add_right_eq_self (fun x => u x * G (μ ^ 2) P x)] at s
    --> s : … = μ ^ Module.finrank ℝ Space • ∫ (x : Space), u x * G (μ ^ 2) P x ∂volume
    have e (y : Space) : G (μ ^ 2) P (μ⁻¹ • y + P) = exp (-1 * ‖y‖ ^ 2) := by
      simp [G, norm_smul, abs_of_pos h]; /-> ⊢ μ ^ 2 * (μ⁻¹ * ‖y‖) ^ 2 = ‖y‖ ^ 2 -/ field_simp
    simp only [e] at s; rw [s]; simp; /-> s : ∫ (x : Space), u (μ⁻¹ • x + P) * rexp (-1 * ‖x‖ ^ 2) = …  ⊢ -(2 / √π * (2 * μ ^ 3 * ∫ (a : Space), u a * G (μ ^ 2) P a)) = -4 / √π * (μ ^ 3 * ∫ (x : Space), u x * G (μ ^ 2) P x ∂volume) -/ ring
  --> ⊢ Set.EqOn (fun t => …) (fun t => ∫ (x : Space), u x * (-2 * TG (t ^ 2) P x)) (Set.Ioc 0 μ)
  · intro t ht
    --> t : ℝ;  ht : t ∈ Set.Ioc 0 μ
    --> ⊢ (fun t => ∫ (x : Space), lap u x * rexp (-t ^ 2 * ‖x - P‖ ^ 2)) t = (fun t => ∫ (x : Space), u x * (-2 * TG (t ^ 2) P x)) t
    have p : 0 < t ^ 2 := pow_pos ht.1 2
    have a := T_lap hu.trial (fun k => (hu.pd _).trial) (tG (P := P) p)
    --> a : T u (G (t ^ 2) P) = -ip (lap u) (G (t ^ 2) P) / 2
    rw [T_comm, T_G p hu.trial, ip_comm] at a
    --> a : ip u (TG (t ^ 2) P) = -ip (lap u) (G (t ^ 2) P) / 2
    simp only [mul_left_comm (u _), integral_const_mul]
    --> ⊢ ∫ (x : Space), lap u x * rexp (-t ^ 2 * ‖x - P‖ ^ 2) = -2 * ∫ (a : Space), u a * TG (t ^ 2) P a
    simp only [ip, G] at a; /-> a : ∫ (x : Space), u x * TG (t ^ 2) P x = (-∫ (x : Space), lap u x * rexp (-t ^ 2 * ‖x - P‖ ^ 2)) / 2 -/ linarith
lemma fund (hu : Test u) (P : Space) : ∫ x, lap u x * (1 / ‖x - P‖) = -4 * π * u P := by
  have hl := hu.lap
  --> hl : Test (lap u)
  have cl := hl.continuous
  --> cl : Continuous (lap u)
  have cu := hu.continuous
  --> cu : Continuous u
  have a : Tendsto (fun μ => ∫ x, lap u x * softCoulomb μ ‖x - P‖) atTop (𝓝 (∫ x, lap u x * (1 / ‖x - P‖))) := by
    refine tendsto_integral_filter_of_dominated_convergence (fun x => |lap u x| * (1 / ‖x - P‖))
      (.of_forall fun μ => Continuous.aestronglyMeasurable (by fun_prop)) ?_ (by fun_prop) ?_
    --> ⊢ ∀ᶠ (n : ℝ) in atTop, ∀ᵐ (a : Space), ‖lap u a * softCoulomb n ‖a - P‖‖ ≤ |lap u a| * (1 / ‖a - P‖)
    · filter_upwards [eventually_ge_atTop 0] with μ h
      --> μ : ℝ;  h : 0 ≤ μ  ⊢ ∀ᵐ (a : Space), ‖lap u a * softCoulomb μ ‖a - P‖‖ ≤ |lap u a| * (1 / ‖a - P‖)
      filter_upwards [volume.ae_ne P] with x hx
      --> x : Space;  hx : x ≠ P  ⊢ ‖lap u x * softCoulomb μ ‖x - P‖‖ ≤ |lap u x| * (1 / ‖x - P‖)
      rw [norm_mul, norm_of_nonneg (softCoulomb_nonneg h _)]
      --> ⊢ ‖lap u x‖ * softCoulomb μ ‖x - P‖ ≤ |lap u x| * (1 / ‖x - P‖)
      exact mul_le_mul_of_nonneg_left (softCoulomb_le _ (norm_sub_pos_iff.2 hx)) (abs_nonneg _)
    --> ⊢ ∀ᵐ (a : Space), Tendsto (fun n => lap u a * softCoulomb n ‖a - P‖) atTop (𝓝 (lap u a * (1 / ‖a - P‖)))
    · filter_upwards [volume.ae_ne P] with x hx
      --> x : Space;  hx : x ≠ P
      --> ⊢ Tendsto (fun n => lap u x * softCoulomb n ‖x - P‖) atTop (𝓝 (lap u x * (1 / ‖x - P‖)))
      exact (tendsto_softCoulomb (norm_sub_pos_iff.2 hx)).const_mul _
  obtain ⟨C, hC⟩ := hu.compact.exists_bound_of_continuous cu
  --> C : ℝ;  hC : ∀ (x : Space), ‖u x‖ ≤ C
  have b : Tendsto (fun μ : ℝ => ∫ y : Space, u (μ⁻¹ • y + P) * exp (-1 * ‖y‖ ^ 2)) atTop (𝓝 (∫ y : Space, u P * exp (-1 * ‖y‖ ^ 2))) := by
    refine tendsto_integral_filter_of_dominated_convergence (fun y => C * exp (-1 * ‖y‖ ^ 2))
      (.of_forall fun μ => Continuous.aestronglyMeasurable (by fun_prop)) (.of_forall fun μ => .of_forall fun y => ?_) (by fun_prop (disch := positivity)) (.of_forall fun y => ?_)
    --> μ : ℝ;  y : Space  ⊢ ‖u (μ⁻¹ • y + P) * rexp (-1 * ‖y‖ ^ 2)‖ ≤ C * rexp (-1 * ‖y‖ ^ 2)
    · rw [norm_mul, norm_of_nonneg (exp_pos _).le]; gcongr; /-> ⊢ ‖u (μ⁻¹ • y + P)‖ ≤ C -/ exact hC _
    --> y : Space
    --> ⊢ Tendsto (fun n => u (n⁻¹ • y + P) * rexp (-1 * ‖y‖ ^ 2)) atTop (𝓝 (u P * rexp (-1 * ‖y‖ ^ 2)))
    · refine ((cu.tendsto P).comp ?_).mul_const _
      --> ⊢ Tendsto (fun n => n⁻¹ • y + P) atTop (𝓝 P)
      simpa using ((tendsto_inv_atTop_zero (𝕜 := ℝ)).smul_const y).add_const P
  rw [tendsto_nhds_unique (a.congr' ((eventually_gt_atTop 0).mono fun μ h => lap_soft hu P h)) (b.const_mul _), integral_const_mul]
  --> ⊢ -4 / √π * (u P * ∫ (a : Space), rexp (-1 * ‖a‖ ^ 2)) = -4 * π * u P
  have := hermiteGauss_gaussian (p := 1) (q := 0) (l := 0) (P := 0) (C := 0) one_pos le_rfl
  --> this : ∫ (x : Space), rexp (-0 * ‖x - 0‖ ^ 2) * hermiteGauss 1 0 (0 - x) = √(π / (1 + 0)) ^ 3 * hermiteGauss (1 * 0 / (1 + 0)) 0 (0 - 0)
  simp [h0] at this; simp [this]; rw [pow_succ, sq_sqrt pi_pos.le]; /-> this : ∫ (x : Space), rexp (-‖x‖ ^ 2) = √π ^ 3  ⊢ -4 / √π * (u P * (π * √π)) = -(4 * π * u P) -/ field_simp
lemma green_t (hs : Trial σ) (hu : Test u) : 2 * ip σ u - co σ σ / (2 * π) ≤ T u u := by
  have hl := hu.lap
  --> hl : Test (lap u)
  have a := coulomb_tangent_le (f := σ) (g := fun x => -1 / 2 * lap u x) hs.rapid (by fun_prop)
  --> a : (2 * ∫ (x : Space) (y : Space), σ x * (-1 / 2 * lap u y) / ‖x - y‖) - ∫ (x : Space) (y : Space), -1 / 2 * lap u x * (-1 / 2 * lap u y) / ‖x - y‖ ≤ ∫ (x : Space) (y : Space), σ x * σ y / ‖x - y‖
  have e (v : ℝ) (x) : ∫ y, v * (-1 / 2 * lap u y) / ‖x - y‖ = 2 * π * (v * u x) := by
    trans ∫ y, -v / 2 * (lap u y * (1 / ‖y - x‖))
    --> ⊢ ∫ (y : Space), v * (-1 / 2 * lap u y) / ‖x - y‖ = ∫ (y : Space), -v / 2 * (lap u y * (1 / ‖y - x‖))
    · congr 1; ext y; rw [norm_sub_rev]; /-> y : Space  ⊢ v * (-1 / 2 * lap u y) / ‖y - x‖ = -v / 2 * (lap u y * (1 / ‖y - x‖)) -/ ring
    --> ⊢ ∫ (y : Space), -v / 2 * (lap u y * (1 / ‖y - x‖)) = 2 * π * (v * u x)
    · rw [integral_const_mul, fund hu]; /-> ⊢ -v / 2 * (-4 * π * u x) = 2 * π * (v * u x) -/ ring
  simp only [e] at a
  --> a : (2 * ∫ (x : Space), 2 * π * (σ x * u x)) - ∫ (x : Space), 2 * π * (-1 / 2 * lap u x * u x) ≤ …
  simp only [integral_const_mul, mul_assoc] at a
  --> a : 2 * (2 * (π * ∫ (a : Space), σ a * u a)) - 2 * (π * (-1 / 2 * ∫ (a : Space), lap u a * u a)) ≤ …
  rw [T_lap hu.trial (fun k => (hu.pd _).trial) hu.trial, sub_le_comm, le_div_iff₀ (by positivity)]
  --> ⊢ (2 * ip σ u - -ip (lap u) u / 2) * (2 * π) ≤ co σ σ
  unfold ip co; /-> ⊢ ((2 * ∫ (x : Space), σ x * u x) - (-∫ (x : Space), lap u x * u x) / 2) * (2 * π) ≤ ∫ (x : Space) (y : Space), σ x * σ y / ‖x - y‖ -/ linarith
lemma green_i (hs : Trial σ) (hu : Trial u) : 2 * ip σ u - co σ σ / (2 * π) ≤ T u u := by
  obtain ⟨F, h⟩ := hu.exists_approximates
  --> F : ℕ → Space → ℝ;  h : Approximates F u
  exact le_of_tendsto_of_tendsto' (((h.value.integral_mul hs.weight).const_mul 2).sub_const _)
    (h.tendsto_form₁ h (by fun_prop)) fun n => green_t hs (h.test n)
lemma poin {a : ℝ} (ha : 0 < a) (P) (hu : Trial u) :
    pv (G a P) u ≤ cub (a / π) * ip (G a P) u ^ 2 + (∫ x, G a P x * gradSq u x) / (2 * a) := by
  have h := gaussian_poincare ha P 1 hu
  --> h : (2 * a * ↑1 * ∫ (x : Space), rexp (-a * ‖x - P‖ ^ 2) * u x ^ 2) - ∑ m ∈ shellsBelow 1, 2 * a * (↑1 - ↑(m 0) - ↑(m 1) - ↑(m 2)) * (∫ (x : Space), oscillatorState (fun x => a) P m x * rexp (-(a / 2) * ‖x - P‖ ^ 2) * u x) ^ 2 ≤ ∫ (x : Space), rexp (-a * ‖x - P‖ ^ 2) * gradSq u x
  have e (x) : oscillatorState (fun _ => a) P ![0, 0, 0] x * exp (-(a / 2) * ‖x - P‖ ^ 2) * u x = √(√(a / π)) ^ 3 * (G a P x * u x) := by
    have : G a P x = exp (-(a / 2) * (x 0 - P 0) ^ 2) * exp (-(a / 2) * (x 1 - P 1) ^ 2) * exp (-(a / 2) * (x 2 - P 2) ^ 2) * exp (-(a / 2) * ‖x - P‖ ^ 2) := by
      simp [G, ← exp_add, nsq]; /-> ⊢ -(a * ((x.ofLp 0 - P.ofLp 0) ^ 2 + (x.ofLp 1 - P.ofLp 1) ^ 2 + (x.ofLp 2 - P.ofLp 2) ^ 2)) = -(a / 2 * (x.ofLp 0 - P.ofLp 0) ^ 2) + -(a / 2 * (x.ofLp 1 - P.ofLp 1) ^ 2) + -(a / 2 * (x.ofLp 2 - P.ofLp 2) ^ 2) + -(a / 2 * ((x.ofLp 0 - P.ofLp 0) ^ 2 + (x.ofLp 1 - P.ofLp 1) ^ 2 + (x.ofLp 2 - P.ofLp 2) ^ 2)) -/ ring
    rw [this]; simp [oscillatorState, Fin.prod_univ_three, oscillatorMode]; /-> ⊢ √√(a / π) * rexp (-(a / 2 * (x.ofLp 0 - P.ofLp 0) ^ 2)) * (√√(a / π) * rexp (-(a / 2 * (x.ofLp 1 - P.ofLp 1) ^ 2))) * (√√(a / π) * rexp (-(a / 2 * (x.ofLp 2 - P.ofLp 2) ^ 2))) * rexp (-(a / 2 * ‖x - P‖ ^ 2)) * u x = √√(a / π) ^ 3 * (rexp (-(a / 2 * (x.ofLp 0 - P.ofLp 0) ^ 2)) * rexp (-(a / 2 * (x.ofLp 1 - P.ofLp 1) ^ 2)) * rexp (-(a / 2 * (x.ofLp 2 - P.ofLp 2) ^ 2)) * rexp (-(a / 2 * ‖x - P‖ ^ 2)) * u x) -/ ring
  --> e : ∀ (x : Space), oscillatorState (fun x => a) P ![0, 0, 0] x * rexp (-(a / 2) * ‖x - P‖ ^ 2) * u x = √√(a / π) ^ 3 * (G a P x * u x)
  rw [sum_shellsBelow] at h
  --> h : … - ∑ i ∈ range 1, ∑ j ∈ range (1 - i), ∑ k ∈ range (1 - i - j), 2 * a * (↑1 - ↑(![i, j, k] 0) - ↑(![i, j, k] 1) - ↑(![i, j, k] 2)) * (∫ (x : Space), oscillatorState (fun x => a) P ![i, j, k] x * rexp (-(a / 2) * ‖x - P‖ ^ 2) * u x) ^ 2 ≤ …
  simp only [sum_range_one, Nat.sub_zero, e, integral_const_mul] at h
  --> h : … - 2 * a * (↑1 - ↑(![0, 0, 0] 0) - ↑(![0, 0, 0] 1) - ↑(![0, 0, 0] 2)) * (√√(a / π) ^ 3 * ∫ (a_1 : Space), G a P a_1 * u a_1) ^ 2 ≤ …
  rw [mul_pow, pow_right_comm, sq_sqrt (sqrt_nonneg _), ← cub_eq (by positivity)] at h
  --> h : … - … * (cub (a / π) * (∫ (a_1 : Space), G a P a_1 * u a_1) ^ 2) ≤ …
  rw [← sub_le_iff_le_add', le_div_iff₀ (by positivity)]
  --> ⊢ (pv (G a P) u - cub (a / π) * ip (G a P) u ^ 2) * (2 * a) ≤ ∫ (x : Space), G a P x * gradSq u x
  simp [pv, ip, G] at h ⊢; /-> h : 2 * a * ∫ (x : Space), rexp (-(a * ‖x - P‖ ^ 2)) * u x ^ 2 ≤ (∫ (x : Space), rexp (-(a * ‖x - P‖ ^ 2)) * gradSq u x) + 2 * a * (cub (a / π) * (∫ (a_1 : Space), rexp (-(a * ‖a_1 - P‖ ^ 2)) * u a_1) ^ 2)  ⊢ ((∫ (x : Space), rexp (-(a * ‖x - P‖ ^ 2)) * u x ^ 2) - cub (a / π) * (∫ (x : Space), rexp (-(a * ‖x - P‖ ^ 2)) * u x) ^ 2) * (2 * a) ≤ ∫ (x : Space), rexp (-(a * ‖x - P‖ ^ 2)) * gradSq u x -/ linarith
end My
end
end

-- Module Sc
def Sc.Facts : Prop :=
  (∀ «i» : ℕ, «i» < (Numerics.«pn» (6 : ℕ)) → (if ((Numerics.«oc» «i») = (0 : ℕ)) then ((((Numerics.«cell» (Numerics.«os» «i») (Numerics.«og» «i») (Numerics.«ox» «i» (0 : ℕ)) (Numerics.«ox» «i» (1 : ℕ)) (Numerics.«ox» «i» (2 : ℕ)) (Numerics.«ox» «i» (3 : ℕ))) + … (the rest restates the numerics in Lean)
section
noncomputable section
open QM Finset Real Numerics
set_option maxHeartbeats 1000000
namespace My
lemma pe_pos (k) : 0 < pe k := ga2 _ _
lemma sa_pos (s i) : 0 < sa s i := by
  unfold sa ta; split_ifs
  --> h✝¹ : i < sn s;  h✝ : s = 4 ∧ lln 6 ≤ i
  --> ⊢ 0 < ga (lof 4 + (i - lln 6) / npp) * pe ((i - lln 6) % npp) / (ga (lof 4 + (i - lln 6) / npp) + pe ((i - lln 6) % npp))
  · exact div_pos (mul_pos (ga_pos _) (pe_pos _)) (add_pos (ga_pos _) (pe_pos _))
  --> h✝¹ : i < sn s;  h✝ : ¬(s = 4 ∧ lln 6 ≤ i)  ⊢ 0 < ga (si s i)
  · exact ga_pos _
  --> h✝ : ¬i < sn s  ⊢ 0 < 1
  · exact one_pos
def SS (s : ℕ) (x : Space) : ℝ := ∑ i ∈ range (sn s), sc s i * G (sa s i) (pt (sx s i)) x
lemma far_le {d y h : ℝ} (H : |y| ≤ h) : (d + y) * (d + y) ≤ (|d| + h) * (|d| + h) := by
  rw [← abs_mul_abs_self]; /-> ⊢ |d + y| * |d + y| ≤ (|d| + h) * (|d| + h) -/ exact mul_self_le_mul_self (abs_nonneg _) (by linarith [abs_add_le d y])
lemma near_le {d y h : ℝ} (H : |y| ≤ h) : near d h * near d h ≤ (d + y) * (d + y) := by
  rw [← abs_mul_abs_self (d + y)]
  --> ⊢ near d h * near d h ≤ |d + y| * |d + y|
  exact mul_self_le_mul_self (le_max_right _ _) (max_le (by linarith [abs_add' d y, add_comm y d ▸ abs_add' d y]) (abs_nonneg _))
lemma am {y h : ℝ} (H : |y| ≤ h) (d : ℝ) : -(|d| * h) ≤ d * y ∧ d * y ≤ |d| * h := by
  rw [← abs_le, abs_mul]; gcongr
lemma am2 {y z h : ℝ} (H : |y| ≤ h) (K : |z| ≤ h) : |y * z| ≤ h * h := by
  rw [abs_mul]; /-> ⊢ |y| * |z| ≤ h * h -/ exact mul_le_mul H K (abs_nonneg _) ((abs_nonneg _).trans H)
lemma am3 {y h : ℝ} (H : |y| ≤ h) (d : ℝ) : d * (y * y) ≤ max d 0 * (h * h) :=
  mul_le_mul (le_max_left _ _) (abs_le.1 (am2 H H)).2 (mul_self_nonneg _) (le_max_right _ _)
lemma tay {l q A B : ℝ} (hl : |l| ≤ A) (hq : |q| ≤ B) (h : A + B ≤ 1) : |exp (l + q) - (1 + l + q + l ^ 2 / 2)| ≤ rem A B := by
  have a : |l + q| ≤ A + B := (abs_add_le _ _).trans (by linarith)
  have b := Real.exp_bound (a.trans h) (n := 3) (by norm_num)
  --> b : |rexp (l + q) - ∑ m ∈ range 3, (l + q) ^ m / ↑m.factorial| ≤ |l + q| ^ 3 * (↑(Nat.succ 3) / (↑(Nat.factorial 3) * ↑3))
  norm_num [sum_range_succ, Nat.factorial] at b
  --> b : |rexp (l + q) - (1 + (l + q) + (l + q) ^ 2 / 2)| ≤ |l + q| ^ 3 * (2 / 9)
  have c := pow_le_pow_left₀ (abs_nonneg _) a 3
  --> c : |l + q| ^ 3 ≤ (A + B) ^ 3
  have d := abs_le.1 (am2 hq hq)
  --> d : -(B * B) ≤ q * q ∧ q * q ≤ B * B
  have e : |l * q| ≤ A * B := by rw [abs_mul]; /-> ⊢ |l| * |q| ≤ A * B -/ exact mul_le_mul hl hq (abs_nonneg _) ((abs_nonneg _).trans hl)
  rw [abs_le] at b e ⊢; simp only [rem]; /-> b : -(|l + q| ^ 3 * (2 / 9)) ≤ … ∧ rexp (l + q) - (1 + (l + q) + (l + q) ^ 2 / 2) ≤ |l + q| ^ 3 * (2 / 9);  e : -(A * B) ≤ l * q ∧ l * q ≤ A * B  ⊢ -(2 * ((A + B) * (A + B) * (A + B)) / 9 + B * (A + B / 2)) ≤ … ∧ rexp (l + q) - (1 + l + q + l ^ 2 / 2) ≤ 2 * ((A + B) * (A + B) * (A + B)) / 9 + B * (A + B / 2) -/ constructor <;> linarith [b.1, b.2, d.1, d.2, e.1, e.2]
lemma term_le {a h u v w : ℝ} (c x y z : ℝ) (ha : 0 < a) (hu : |u| ≤ h) (hv : |v| ≤ h) (hw : |w| ≤ h)
    (ok : ℕ) (E : ℝ) (hk : ok = if a * (2 * h * (|x| + |y| + |z|) + 3 * h * h) < 1 then 1 else 0)
    (hE : E = if ok = 1 then c * exp (-a * sq3 x y z) else 0) :
    c * exp (-a * sq3 (x + u) (y + v) (z + w)) ≤
    (if ok = 1 then E + |E| * rem (a * (2 * h) * (|x| + |y| + |z|)) (a * (3 * h * h)) else ivl c a x y z h)
    + -2 * u * (E * a * x) + -2 * v * (E * a * y) + -2 * w * (E * a * z) + -(u * u + v * v + w * w) * (E * a)
    + 2 * u * u * (if ok = 1 then E * a * a * x * x else 0) + 2 * v * v * (if ok = 1 then E * a * a * y * y else 0)
    + 2 * w * w * (if ok = 1 then E * a * a * z * z else 0) + 4 * u * v * (if ok = 1 then E * a * a * x * y else 0)
    + 4 * u * w * (if ok = 1 then E * a * a * x * z else 0) + 4 * v * w * (if ok = 1 then E * a * a * y * z else 0) := by
  split_ifs at hk with k <;> subst hk
  --> k : a * (2 * h * (|x| + |y| + |z|) + 3 * h * h) < 1
  --> hE : E = if 1 = 1 then c * rexp (-a * sq3 x y z) else 0  ⊢ (long)
  · simp only [if_true] at hE ⊢
    --> hE : E = c * rexp (-a * sq3 x y z)
    --> ⊢ … ≤ … + -2 * u * (E * a * x) + -2 * v * (E * a * y) + -2 * w * (E * a * z) + -(u * u + v * v + w * w) * (E * a) + 2 * u * u * (E * a * a * x * x) + 2 * v * v * (E * a * a * y * y) + 2 * w * w * (E * a * a * z * z) + 4 * u * v * (E * a * a * x * y) + 4 * u * w * (E * a * a * x * z) + 4 * v * w * (E * a * a * y * z)
    have t := tay (l := a * (-2 * (x * u + y * v + z * w))) (q := a * -(u * u + v * v + w * w)) (A := a * (2 * h) * (|x| + |y| + |z|)) (B := a * (3 * h * h))
      (by rw [abs_mul, abs_of_pos ha, mul_assoc a]; /-> ⊢ a * |-2 * (x * u + y * v + z * w)| ≤ a * (2 * h * (|x| + |y| + |z|)) -/ refine mul_le_mul_of_nonneg_left (abs_le.2 ⟨?_, ?_⟩) ha.le <;> linarith [am hu x, am hv y, am hw z])
      (by rw [abs_mul, abs_of_pos ha]; refine mul_le_mul_of_nonneg_left (abs_le.2 ⟨?_, ?_⟩) ha.le <;> linarith [abs_le.1 (am2 hu hu), abs_le.1 (am2 hv hv), abs_le.1 (am2 hw hw)]) (by linarith)
    --> t : |rexp (a * (-2 * (x * u + y * v + z * w)) + a * -(u * u + v * v + w * w)) - (1 + a * (-2 * (x * u + y * v + z * w)) + a * -(u * u + v * v + w * w) + (a * (-2 * (x * u + y * v + z * w))) ^ 2 / 2)| ≤ rem (a * (2 * h) * (|x| + |y| + |z|)) (a * (3 * h * h))
    have e : c * exp (-a * sq3 (x + u) (y + v) (z + w)) = E * exp (a * (-2 * (x * u + y * v + z * w)) + a * -(u * u + v * v + w * w)) := by
      rw [hE, mul_assoc c, ← exp_add]; congr 2; unfold sq3; /-> ⊢ -a * ((x + u) * (x + u) + (y + v) * (y + v) + (z + w) * (z + w)) = -a * (x * x + y * y + z * z) + … -/ ring
    linarith [(am t E).2]
  --> k : ¬a * (2 * h * (|x| + |y| + |z|) + 3 * h * h) < 1
  --> hE : E = if 0 = 1 then c * rexp (-a * sq3 x y z) else 0  ⊢ (long)
  · simp [hE, ivl]; split_ifs with k
    --> k : c < 0
    --> ⊢ c * rexp (-(a * sq3 (x + u) (y + v) (z + w))) ≤ c * rexp (-(a * sq3 (|x| + h) (|y| + h) (|z| + h)))
    · refine mul_le_mul_of_nonpos_left (exp_le_exp.2 (neg_le_neg (mul_le_mul_of_nonneg_left ?_ ha.le))) k.le
      --> ⊢ sq3 (x + u) (y + v) (z + w) ≤ sq3 (|x| + h) (|y| + h) (|z| + h)
      exact add_le_add_three (far_le hu) (far_le hv) (far_le hw)
    --> k : ¬c < 0
    --> ⊢ c * rexp (-(a * sq3 (x + u) (y + v) (z + w))) ≤ c * rexp (-(a * sq3 (near x h) (near y h) (near z h)))
    · refine mul_le_mul_of_nonneg_left (exp_le_exp.2 (neg_le_neg (mul_le_mul_of_nonneg_left ?_ ha.le))) (not_lt.1 k)
      --> ⊢ sq3 (near x h) (near y h) (near z h) ≤ sq3 (x + u) (y + v) (z + w)
      exact add_le_add_three (near_le hu) (near_le hv) (near_le hw)
lemma poly_le {h u v w : ℝ} (hu : |u| ≤ h) (hv : |v| ≤ h) (hw : |w| ≤ h) {S r a b c m A B C D E F : ℝ}
    (H : S ≤ r + -2 * u * a + -2 * v * b + -2 * w * c + -(u * u + v * v + w * w) * m + 2 * u * u * A + 2 * v * v * B + 2 * w * w * C + 4 * u * v * D + 4 * u * w * E + 4 * v * w * F) :
    S ≤ r + 2 * h * (|a| + |b| + |c|) + h * h * (max (2 * A - m) 0 + max (2 * B - m) 0 + max (2 * C - m) 0 + 4 * (|D| + |E| + |F|)) := by
  linarith [(am hu a).1, (am hv b).1, (am hw c).1, am3 hu (2 * A - m), am3 hv (2 * B - m), am3 hw (2 * C - m), (am (am2 hu hv) D).2, (am (am2 hu hw) E).2, (am (am2 hv hw) F).2]
lemma cell_le (s g) (X : Space) {x y z h : ℝ} (hu : |X 0 - x| ≤ h) (hv : |X 1 - y| ≤ h) (hw : |X 2 - z| ≤ h) : ∑ i ∈ range (gn g), sc s (gi g i) * G (sa s (gi g i)) (pt (sx s (gi g i))) X ≤ cell s g x y z h := by
  have t := sum_le_sum (s := range (gn g)) fun i _ => term_le (sc s (gi g i)) (x - sx s (gi g i) 0) (y - sx s (gi g i) 1) (z - sx s (gi g i) 2) (sa_pos s (gi g i)) hu hv hw _ _ rfl rfl
  simp only [sum_add_distrib, ← mul_sum] at t
  refine le_trans (le_of_eq ?_) (poly_le hu hv hw t)
  --> ⊢ … = ∑ x_1 ∈ range (gn g), sc s (gi g x_1) * rexp (-sa s (gi g x_1) * sq3 (x - sx s (gi g x_1) 0 + (X.ofLp 0 - x)) (y - sx s (gi g x_1) 1 + (X.ofLp 1 - y)) (z - sx s (gi g x_1) 2 + (X.ofLp 2 - z)))
  refine sum_congr rfl fun i _ => ?_
  --> i : ℕ;  x✝ : i ∈ range (gn g)
  --> ⊢ … = sc s (gi g i) * rexp (-sa s (gi g i) * sq3 (x - sx s (gi g i) 0 + (X.ofLp 0 - x)) (y - sx s (gi g i) 1 + (X.ofLp 1 - y)) (z - sx s (gi g i) 2 + (X.ofLp 2 - z)))
  unfold G; congr 3; simp [nsq, sq3]; /-> ⊢ (X.ofLp 0 - sx s (gi g i) 0) ^ 2 + (X.ofLp 1 - sx s (gi g i) 1) ^ 2 + (X.ofLp 2 - sx s (gi g i) 2) ^ 2 = (X.ofLp 0 - sx s (gi g i) 0) * (X.ofLp 0 - sx s (gi g i) 0) + (X.ofLp 1 - sx s (gi g i) 1) * (X.ofLp 1 - sx s (gi g i) 1) + (X.ofLp 2 - sx s (gi g i) 2) * (X.ofLp 2 - sx s (gi g i) 2) -/ ring
lemma giv_le (r i) (X : Space) (h : ∀ k : Fin 3, |X k - ox r k| ≤ ox r 3) : sc (os r) i * G (sa (os r) i) (pt (sx (os r) i)) X ≤ giv r i := by
  have e : ‖X - pt (sx (os r) i)‖ ^ 2 = sq3 (ox r 0 - sx (os r) i 0 + (X 0 - ox r 0)) (ox r 1 - sx (os r) i 1 + (X 1 - ox r 1)) (ox r 2 - sx (os r) i 2 + (X 2 - ox r 2)) := by simp [nsq, sq3]; /-> ⊢ (X.ofLp 0 - sx (os r) i 0) ^ 2 + (X.ofLp 1 - sx (os r) i 1) ^ 2 + (X.ofLp 2 - sx (os r) i 2) ^ 2 = (X.ofLp 0 - sx (os r) i 0) * (X.ofLp 0 - sx (os r) i 0) + (X.ofLp 1 - sx (os r) i 1) * (X.ofLp 1 - sx (os r) i 1) + (X.ofLp 2 - sx (os r) i 2) * (X.ofLp 2 - sx (os r) i 2) -/ ring
  have ha := sa_pos (os r) i
  --> ha : 0 < sa (os r) i
  simp only [G, e, giv, ivl, neg_mul]; split_ifs with k
  --> k : sc (os r) i < 0
  --> ⊢ sc (os r) i * rexp (-(sa (os r) i * sq3 (ox r 0 - sx (os r) i 0 + (X.ofLp 0 - ox r 0)) (ox r 1 - sx (os r) i 1 + (X.ofLp 1 - ox r 1)) (ox r 2 - sx (os r) i 2 + (X.ofLp 2 - ox r 2)))) ≤ sc (os r) i * rexp (-(sa (os r) i * sq3 (|ox r 0 - sx (os r) i 0| + ox r 3) (|ox r 1 - sx (os r) i 1| + ox r 3) (|ox r 2 - sx (os r) i 2| + ox r 3)))
  · refine mul_le_mul_of_nonpos_left (exp_le_exp.2 (neg_le_neg (mul_le_mul_of_nonneg_left ?_ ha.le))) k.le
    --> ⊢ sq3 (ox r 0 - sx (os r) i 0 + (X.ofLp 0 - ox r 0)) (ox r 1 - sx (os r) i 1 + (X.ofLp 1 - ox r 1)) (ox r 2 - sx (os r) i 2 + (X.ofLp 2 - ox r 2)) ≤ sq3 (|ox r 0 - sx (os r) i 0| + ox r 3) (|ox r 1 - sx (os r) i 1| + ox r 3) (|ox r 2 - sx (os r) i 2| + ox r 3)
    exact add_le_add_three (far_le (h 0)) (far_le (h 1)) (far_le (h 2))
  --> k : ¬sc (os r) i < 0
  --> ⊢ sc (os r) i * rexp (-(sa (os r) i * sq3 (ox r 0 - sx (os r) i 0 + (X.ofLp 0 - ox r 0)) (ox r 1 - sx (os r) i 1 + (X.ofLp 1 - ox r 1)) (ox r 2 - sx (os r) i 2 + (X.ofLp 2 - ox r 2)))) ≤ sc (os r) i * rexp (-(sa (os r) i * sq3 (near (ox r 0 - sx (os r) i 0) (ox r 3)) (near (ox r 1 - sx (os r) i 1) (ox r 3)) (near (ox r 2 - sx (os r) i 2) (ox r 3))))
  · refine mul_le_mul_of_nonneg_left (exp_le_exp.2 (neg_le_neg (mul_le_mul_of_nonneg_left ?_ ha.le))) (not_lt.1 k)
    --> ⊢ … ≤ sq3 (ox r 0 - sx (os r) i 0 + (X.ofLp 0 - ox r 0)) (ox r 1 - sx (os r) i 1 + (X.ofLp 1 - ox r 1)) (ox r 2 - sx (os r) i 2 + (X.ofLp 2 - ox r 2))
    exact add_le_add_three (near_le (h 0)) (near_le (h 1)) (near_le (h 2))
lemma sub_le_sum {n m : ℕ} {e : ℕ → ℕ} (H : ∀ i < m, e i < n ∧ (m ≤ i + 1 ∨ e i < e (i + 1))) {f : ℕ → ℝ} (hf : ∀ i, 0 ≤ f i) : ∑ i ∈ range m, f (e i) ≤ ∑ i ∈ range n, f i := by
  have k : ∀ j < m, ∀ i < j, e i < e j := by
    intro j; induction j with
    --> ⊢ 0 < m → ∀ i < 0, e i < e 0
    | zero => omega
    | succ j ih =>
      --> j : ℕ;  ih : j < m → ∀ i < j, e i < e j  ⊢ j + 1 < m → ∀ i < j + 1, e i < e (j + 1)
      intro a i b; have := H j (by omega)
      --> a : j + 1 < m;  i : ℕ;  b : i < j + 1;  this : e j < n ∧ (m ≤ j + 1 ∨ e j < e (j + 1))
      by_cases h : i = j
      --> h : i = j
      · subst h; /-> ih : i < m → ∀ i_1 < i, e i_1 < e i;  a : i + 1 < m;  b : i < i + 1;  this : e i < n ∧ (m ≤ i + 1 ∨ e i < e (i + 1))  ⊢ e i < e (i + 1) -/ omega
      --> h : ¬i = j
      · have := ih (by omega) i (by omega); /-> this : e i < e j -/ omega
  rw [← sum_image (f := f) (StrictMonoOn.injOn fun i _ j hj h => k j (by simpa using hj) i h)]
  --> ⊢ ∑ x ∈ image e (range m), f x ≤ ∑ i ∈ range n, f i
  exact sum_le_sum_of_subset_of_nonneg (image_subset_iff.2 fun i h => mem_range.2 (H i (mem_range.1 h)).1) fun _ _ _ => hf _
lemma scan (F : Sc.Facts) (s) (hs : s < 5) (x) : SS s x ≤ sB s := by
  have key : ∀ n i, i < pn 6 → pn 6 ≤ i + n → (∀ k : Fin 3, |x k - ox i k| ≤ ox i 3) → SS (os i) x ≤ sB (os i) := by
    intro n; induction n with
    --> ⊢ ∀ i < pn 6, pn 6 ≤ i + 0 → (∀ (k : Fin 3), |x.ofLp k - ox i ↑k| ≤ ox i 3) → SS (os i) x ≤ sB (os i)
    | zero => intro i a b; /-> i : ℕ;  a : i < pn 6;  b : pn 6 ≤ i + 0 -/ omega
    | succ n ih =>
      --> n : ℕ
      --> ih : ∀ i < pn 6, pn 6 ≤ i + n → (∀ (k : Fin 3), |x.ofLp k - ox i ↑k| ≤ ox i 3) → SS (os i) x ≤ sB (os i)
      --> ⊢ ∀ i < pn 6, pn 6 ≤ i + (n + 1) → (∀ (k : Fin 3), |x.ofLp k - ox i ↑k| ≤ ox i 3) → SS (os i) x ≤ sB (os i)
      intro i a b h
      --> i : ℕ;  a : i < pn 6;  b : pn 6 ≤ i + (n + 1);  h : ∀ (k : Fin 3), |x.ofLp k - ox i ↑k| ≤ ox i 3
      have f := F.1 i a
      --> f : if oc i = 0 then cell (os i) (og i) (ox i 0) (ox i 1) (ox i 2) (ox i 3) + grest (og i) ≤ sB (os i) ∧ og i < pn 8 ∧ os (gr (og i)) = os i ∧ ∀ k < 3, |ox i k - ox (gr (og i)) k| + ox i 3 ≤ ox (gr (og i)) 3 else ∀ b < 8, i < oc i ∧ oc i + 8 ≤ pn 6 ∧ os (oc i + b) = os i ∧ ox (oc i + b) 3 = ox i 3 / 2 ∧ ∀ k < 3, ox (oc i + b) k = mv (ox i k) (ox i 3) (b / 2 ^ k % 2)
      split_ifs at f
      --> h✝ : oc i = 0
      --> f : cell (os i) (og i) (ox i 0) (ox i 1) (ox i 2) (ox i 3) + grest (og i) ≤ sB (os i) ∧ og i < pn 8 ∧ os (gr (og i)) = os i ∧ ∀ k < 3, |ox i k - ox (gr (og i)) k| + ox i 3 ≤ ox (gr (og i)) 3
      · obtain ⟨f1, f2, f3, f4⟩ := f
        --> f1 : cell (os i) (og i) (ox i 0) (ox i 1) (ox i 2) (ox i 3) + grest (og i) ≤ sB (os i)
        --> f2 : og i < pn 8;  f3 : os (gr (og i)) = os i
        --> f4 : ∀ k < 3, |ox i k - ox (gr (og i)) k| + ox i 3 ≤ ox (gr (og i)) 3
        have c := cell_le (os i) (og i) x (x := ox i 0) (y := ox i 1) (z := ox i 2) (h 0) (h 1) (h 2)
        --> c : ∑ i_1 ∈ range (gn (og i)), sc (os i) (gi (og i) i_1) * G (sa (os i) (gi (og i) i_1)) (pt (sx (os i) (gi (og i) i_1))) x ≤ cell (os i) (og i) (ox i 0) (ox i 1) (ox i 2) (ox i 3)
        have d := sub_le_sum (F.2.2.1 _ f2) fun j => sub_nonneg.2 (giv_le (gr (og i)) j x fun k => by linarith [f4 k k.2, h k, abs_sub_le (x k) (ox i k) (ox (gr (og i)) k)])
        --> d : ∑ i_1 ∈ range (gn (og i)), (giv (gr (og i)) (gi (og i) i_1) - sc (os (gr (og i))) (gi (og i) i_1) * G (sa (os (gr (og i))) (gi (og i) i_1)) (pt (sx (os (gr (og i))) (gi (og i) i_1))) x) ≤ ∑ i_1 ∈ range (sn (os (gr (og i)))), (giv (gr (og i)) i_1 - sc (os (gr (og i))) i_1 * G (sa (os (gr (og i))) i_1) (pt (sx (os (gr (og i))) i_1)) x)
        simp only [sum_sub_distrib, grest, f3] at d f1; unfold SS; linarith
      --> h✝ : ¬oc i = 0
      --> f : ∀ b < 8, i < oc i ∧ oc i + 8 ≤ pn 6 ∧ os (oc i + b) = os i ∧ ox (oc i + b) 3 = ox i 3 / 2 ∧ ∀ k < 3, ox (oc i + b) k = mv (ox i k) (ox i 3) (b / 2 ^ k % 2)
      · have : ∀ k : Fin 3, ∃ b < 2, |x k - mv (ox i k) (ox i 3) b| ≤ ox i 3 / 2 := fun k => by
          --> k : Fin 3  ⊢ ∃ b < 2, |x.ofLp k - mv (ox i ↑k) (ox i 3) b| ≤ ox i 3 / 2
          have := abs_le.1 (h k)
          --> this : -ox i 3 ≤ x.ofLp k - ox i ↑k ∧ x.ofLp k - ox i ↑k ≤ ox i 3
          by_cases c : x k < ox i k
          --> c : x.ofLp k < ox i ↑k
          · exact ⟨0, by omega, by rw [mv, if_pos rfl, abs_le]; /-> ⊢ -(ox i 3 / 2) ≤ x.ofLp k - (ox i ↑k - ox i 3 / 2) ∧ x.ofLp k - (ox i ↑k - ox i 3 / 2) ≤ ox i 3 / 2 -/ constructor <;> linarith⟩
          --> c : ¬x.ofLp k < ox i ↑k
          · exact ⟨1, by omega, by rw [mv, if_neg one_ne_zero, abs_le]; /-> ⊢ -(ox i 3 / 2) ≤ x.ofLp k - (ox i ↑k + ox i 3 / 2) ∧ x.ofLp k - (ox i ↑k + ox i 3 / 2) ≤ ox i 3 / 2 -/ constructor <;> linarith⟩
        choose B B2 hB using this
        --> B : Fin 3 → ℕ;  B2 : ∀ (k : Fin 3), B k < 2
        --> hB : ∀ (k : Fin 3), |x.ofLp k - mv (ox i ↑k) (ox i 3) (B k)| ≤ ox i 3 / 2
        have := B2 0; have := B2 1; have := B2 2
        --> this✝¹ : B 0 < 2;  this✝ : B 1 < 2;  this : B 2 < 2
        obtain ⟨f1, f2, f3, f4, f5⟩ := f (B 0 + 2 * B 1 + 4 * B 2) (by omega)
        --> f1 : i < oc i;  f2 : oc i + 8 ≤ pn 6;  f3 : os (oc i + (B 0 + 2 * B 1 + 4 * B 2)) = os i
        --> f4 : ox (oc i + (B 0 + 2 * B 1 + 4 * B 2)) 3 = ox i 3 / 2
        --> f5 : ∀ k < 3, ox (oc i + (B 0 + 2 * B 1 + 4 * B 2)) k = mv (ox i k) (ox i 3) ((B 0 + 2 * B 1 + 4 * B 2) / 2 ^ k % 2)
        rw [← f3]; refine ih _ (by omega) (by omega) fun k => ?_
        --> k : Fin 3
        --> ⊢ |x.ofLp k - ox (oc i + (B 0 + 2 * B 1 + 4 * B 2)) ↑k| ≤ ox (oc i + (B 0 + 2 * B 1 + 4 * B 2)) 3
        have e : (B 0 + 2 * B 1 + 4 * B 2) / 2 ^ k.val % 2 = B k := by fin_cases k <;> simp <;> omega
        rw [f4, f5 k k.2, e]; /-> ⊢ |x.ofLp k - mv (ox i ↑k) (ox i 3) (B k)| ≤ ox i 3 / 2 -/ exact hB k
  obtain ⟨a, b, c⟩ := F.2.1 s hs
  --> a : s < pn 6;  b : os s = s
  --> c : ∀ k < 3, ∑ i ∈ range (sn s), max (sc s i) 0 * rexp (-sa s i * max (ox s 3 - |sx s i k - ox s k|) 0 ^ 2) ≤ sB s
  by_cases h : ∀ k : Fin 3, |x k - ox s k| ≤ ox s 3
  --> h : ∀ (k : Fin 3), |x.ofLp k - ox s ↑k| ≤ ox s 3
  · simpa [b] using key (pn 6) s a (by omega) h
  --> h : ¬∀ (k : Fin 3), |x.ofLp k - ox s ↑k| ≤ ox s 3
  · simp only [not_forall, not_le] at h; obtain ⟨k, h⟩ := h
    --> k : Fin 3;  h : ox s 3 < |x.ofLp k - ox s ↑k|
    refine le_trans (sum_le_sum fun i _ => ?_) (c k k.2)
    --> i : ℕ;  x✝ : i ∈ range (sn s)
    --> ⊢ sc s i * G (sa s i) (pt (sx s i)) x ≤ max (sc s i) 0 * rexp (-sa s i * max (ox s 3 - |sx s i ↑k - ox s ↑k|) 0 ^ 2)
    refine mul_le_mul (le_max_left _ _) (exp_le_exp.2 (mul_le_mul_of_nonpos_left ?_ (by linarith [sa_pos s i]))) (G_pos _).le (le_max_right _ _)
    --> ⊢ max (ox s 3 - |sx s i ↑k - ox s ↑k|) 0 ^ 2 ≤ ‖x - pt (sx s i)‖ ^ 2
    refine pow_le_pow_left₀ (le_max_right _ _) (max_le ?_ (norm_nonneg _)) 2
    --> ⊢ ox s 3 - |sx s i ↑k - ox s ↑k| ≤ ‖x - pt (sx s i)‖
    have := PiLp.norm_apply_le (x - pt (sx s i)) k
    --> this : ‖(x - pt (sx s i)).ofLp k‖ ≤ ‖x - pt (sx s i)‖
    simp at this; /-> this : |x.ofLp k - sx s i ↑k| ≤ ‖x - pt (sx s i)‖ -/ linarith [abs_sub_le (x k) (sx s i k) (ox s k)]
lemma SS_0 {s} (hs : s < 2) (x) : SS s x = -V (3 * s + 2) x - V (3 * s + 1) x := by
  have a : s ≠ 4 ∧ s ≠ 2 ∧ s ≠ 3 := by omega
  have l : sl s = 3 * s + 2 := by simp [sl, a, Nat.mod_eq_of_lt hs]
  have n : sn s = lln (3 * s + 2) + lln (3 * s + 1) := by rw [sn, l, sm, if_neg a.1, if_pos hs]
  simp only [SS, n, sum_range_add, V, L, lc, sub_eq_add_neg, ← sum_neg_distrib]
  --> ⊢ ∑ x_1 ∈ range (lln (3 * s + 2)), sc s x_1 * G (sa s x_1) (pt (sx s x_1)) x + ∑ x_1 ∈ range (lln (3 * s + 1)), sc s (lln (3 * s + 2) + x_1) * G (sa s (lln (3 * s + 2) + x_1)) (pt (sx s (lln (3 * s + 2) + x_1))) x = ∑ x_1 ∈ range (lln (3 * s + 2)), -(gc (lof (3 * s + 2) + x_1) * g (lof (3 * s + 2) + x_1) x) + ∑ x_1 ∈ range (lln (3 * s + 1)), -(gc (lof (3 * s + 1) + x_1) * g (lof (3 * s + 1) + x_1) x)
  congr 1 <;> refine sum_congr rfl fun i hi => ?_ <;> rw [mem_range] at hi
  --> i : ℕ;  hi : i < lln (3 * s + 2)
  --> ⊢ sc s i * G (sa s i) (pt (sx s i)) x = -(gc (lof (3 * s + 2) + i) * g (lof (3 * s + 2) + i) x)
  · simp [sc, sa, sx, pt, n, a, si, l, hi, Nat.lt_add_right _ hi, g]
  --> i : ℕ;  hi : i < lln (3 * s + 1)
  --> ⊢ sc s (lln (3 * s + 2) + i) * G (sa s (lln (3 * s + 2) + i)) (pt (sx s (lln (3 * s + 2) + i))) x = -(gc (lof (3 * s + 1) + i) * g (lof (3 * s + 1) + i) x)
  · simp [sc, sa, sx, pt, n, a, si, l, hi, g]
lemma SS_2 {s} (hs : s < 2) (x) : SS (s + 2) x = L (3 * s + 2) (fun i => gc (lof (3 * s + 2) + i) / ga (lof (3 * s + 2) + i)) x := by
  have a : s + 2 ≠ 4 ∧ ¬ s + 2 < 2 ∧ (s + 2 = 2 ∨ s + 2 = 3) := by omega
  have l : sl (s + 2) = 3 * s + 2 := by rw [sl, if_neg a.1]; /-> ⊢ 3 * ((s + 2) % 2) + 2 = 3 * s + 2 -/ omega
  have n : sn (s + 2) = lln (3 * s + 2) := by rw [sn, l, sm, if_neg a.1, if_neg a.2.1]; /-> ⊢ lln (3 * s + 2) + 0 = lln (3 * s + 2) -/ rfl
  rw [SS, n, L, lc]; refine sum_congr rfl fun i hi => ?_
  --> i : ℕ;  hi : i ∈ range (lln (3 * s + 2))
  --> ⊢ sc (s + 2) i * G (sa (s + 2) i) (pt (sx (s + 2) i)) x = … * g (lof (3 * s + 2) + i) x
  simp only [sc, sa, sx, pt, n, si, l, mem_range.1 hi, a.1, a.2.2, g, if_true, false_and, if_false]
lemma SS_4 (x) : SS 4 x = -V 6 x + ∑ t ∈ range (lln 4), ∑ k ∈ range npp, tc t k * G (ta t k) (pt (gp (lof 10 + pa k) (lof 10 + pb k))) x := by
  have n : sn 4 = lln 6 + lln 4 * npp := by simp [sn, sl, sm]
  rw [← sum_range_div_mod]
  --> ⊢ SS 4 x = -V 6 x + ∑ p ∈ range (lln 4 * npp), tc (p / npp) (p % npp) * G (ta (p / npp) (p % npp)) (pt (gp (lof 10 + pa (p % npp)) (lof 10 + pb (p % npp)))) x
  simp only [SS, n, sum_range_add, V, L, lc, ← sum_neg_distrib]
  --> ⊢ ∑ x_1 ∈ range (lln 6), sc 4 x_1 * G (sa 4 x_1) (pt (sx 4 x_1)) x + ∑ x_1 ∈ range (lln 4 * npp), sc 4 (lln 6 + x_1) * G (sa 4 (lln 6 + x_1)) (pt (sx 4 (lln 6 + x_1))) x = ∑ x_1 ∈ range (lln 6), -(gc (lof 6 + x_1) * g (lof 6 + x_1) x) + …
  congr 1 <;> refine sum_congr rfl fun i hi => ?_ <;> rw [mem_range] at hi
  --> i : ℕ;  hi : i < lln 6  ⊢ sc 4 i * G (sa 4 i) (pt (sx 4 i)) x = -(gc (lof 6 + i) * g (lof 6 + i) x)
  · simp [sc, sa, sx, pt, n, si, sl, hi, Nat.lt_add_right _ hi, g, not_le.2 hi]
  --> i : ℕ;  hi : i < lln 4 * npp
  --> ⊢ sc 4 (lln 6 + i) * G (sa 4 (lln 6 + i)) (pt (sx 4 (lln 6 + i))) x = tc (i / npp) (i % npp) * G (ta (i / npp) (i % npp)) (pt (gp (lof 10 + pa (i % npp)) (lof 10 + pb (i % npp)))) x
  · simp [sc, sa, sx, pt, n, hi]
end My
end
end

-- Module SA
def SA.Facts : Prop :=
  (∀ «s» : ℕ, «s» < (2 : ℕ) → (((0 : ℝ) < (Numerics.«pr» «s»)) ∧ ((∀ «i» : ℕ, «i» < (Numerics.«lln» (((3 : ℕ) * «s») + (2 : ℕ))) → ((0 : ℝ) < (Numerics.«gc» ((Numerics.«lof» (((3 : ℕ) * «s») + (2 : ℕ))) + «i»)))) ∧ (∀ «j» : ℕ, «j» < (Numerics.«pn» ((3 : ℕ) + «s»)) → ((0 : ℝ) … (the rest restates the numerics in Lean)
section
noncomputable section
open QM Finset Real Numerics
set_option maxHeartbeats 1000000
namespace My
variable {u v : Fn}
lemma gco_eq (i j) : gco i j = co (g i) (g j) / (2 * π) := by rw [gco, gd_eq, ← co_GG (ga_pos _) (ga_pos _)]; /-> ⊢ co (G (ga i) (pt (gx i))) (G (ga j) (pt (gx j))) / (2 * cpi) = co (g i) (g j) / (2 * π) -/ rfl
lemma co_comm (hu : Trial u) (hv : Trial v) : co u v = co v u :=
  (posKernel_coulomb (u := fun b : Bool => if b then u else v) (fun b => by cases b; exacts [hv.rapid, hu.rapid])).symm true false
def cg (u v : Fn) := co u v / (2 * π)
lemma cg_ll {f h : ℕ → Fn} {n m c d} (hf : ∀ i, Trial (f i)) (hh : ∀ i, Trial (h i)) :
    cg (lc n c f) (lc m d h) = ∑ i ∈ range n, c i * ∑ j ∈ range m, d j * cg (f i) (h j) := by
  simp only [cg, co_ll hf hh, sum_div, mul_div_assoc]
lemma green2 {w : Fn} (hu : Trial u) (hv : Trial v) (hw : Trial w) : 2 * (ip u w - ip v w) - cg u u + 2 * cg u v - cg v v ≤ T w w := by
  have t : ∀ i : ℕ, Trial (if i = 0 then u else v) := fun i => by split_ifs <;> assumption
  have := green_i (tlc (n := 2) (c := fun i => if i = 0 then 1 else -1) t) hw
  --> this : 2 * ip (lc 2 (fun i => if i = 0 then 1 else -1) fun i => if i = 0 then u else v) w - co (lc 2 (fun i => if i = 0 then 1 else -1) fun i => if i = 0 then u else v) (lc 2 (fun i => if i = 0 then 1 else -1) fun i => if i = 0 then u else v) / (2 * π) ≤ T w w
  rw [← cg, ip_lc t hw, cg_ll t t] at this
  --> this : 2 * ∑ i ∈ range 2, (if i = 0 then 1 else -1) * ip (if i = 0 then u else v) w - ∑ i ∈ range 2, (if i = 0 then 1 else -1) * ∑ j ∈ range 2, (if j = 0 then 1 else -1) * cg (if i = 0 then u else v) (if j = 0 then u else v) ≤ T w w
  have e : cg v u = cg u v := by rw [cg, cg, co_comm hu hv]
  simp [sum_range_succ] at this; /-> this : 2 * (ip u w + -ip v w) ≤ T w w + (cg u u + -cg u v + (cg v v + -cg v u)) -/ linarith
lemma blob (l) (hp : ∀ i < lln l, 0 < gc (lof l + i)) (η) (h : ∀ x, L l (fun i => gc (lof l + i) / ga (lof l + i)) x ≤ η) (hu : Trial u) :
    pv (V l) u ≤ ∑ i ∈ range (lln l), AD (lof l + i) * ip (g (lof l + i)) u ^ 2 + η * T u u := by
  have a : ∫ x, L l (fun i => gc (lof l + i) / ga (lof l + i)) x * gradSq u x ≤ ∫ x, η * gradSq u x :=
    integral_mono (by fun_prop) (by fun_prop) fun x => mul_le_mul_of_nonneg_right (h x) (by unfold gradSq; /-> x : Space  ⊢ 0 ≤ ∑ k, pd (unit k) u x ^ 2 -/ positivity)
  simp only [L, lc, sum_mul, mul_assoc] at a
  --> a : ∫ (x : Space), ∑ x_1 ∈ range (lln l), gc (lof l + x_1) / ga (lof l + x_1) * (g (lof l + x_1) x * gradSq u x) ≤ ∫ (x : Space), η * gradSq u x
  rw [integral_finsetSum _ (fun i _ => by fun_prop)] at a; simp only [integral_const_mul] at a
  --> a : ∑ x ∈ range (lln l), gc (lof l + x) / ga (lof l + x) * ∫ (a : Space), g (lof l + x) a * gradSq u a ≤ η * ∫ (a : Space), gradSq u a
  unfold V L; rw [T_self hu, ← mul_div_assoc, pv_lc (fun _ => t_g _) hu]
  --> ⊢ ∑ i ∈ range (lln l), gc (lof l + i) * pv (g (lof l + i)) u ≤ … + (η * ∫ (x : Space), gradSq u x) / 2
  refine le_trans ?_ (add_le_add le_rfl (div_le_div_of_nonneg_right a zero_le_two))
  --> ⊢ … ≤ … + (∑ x ∈ range (lln l), gc (lof l + x) / ga (lof l + x) * ∫ (a : Space), g (lof l + x) a * gradSq u a) / 2
  rw [sum_div, ← sum_add_distrib]; refine sum_le_sum fun i hi => ?_
  --> i : ℕ;  hi : i ∈ range (lln l)
  --> ⊢ … ≤ … + (gc (lof l + i) / ga (lof l + i) * ∫ (a : Space), g (lof l + i) a * gradSq u a) / 2
  refine (mul_le_mul_of_nonneg_left (poin (ga_pos _) _ hu) (hp i (mem_range.1 hi)).le).trans (le_of_eq ?_)
  --> ⊢ gc (lof l + i) * (cub (ga (lof l + i) / π) * ip (G (ga (lof l + i)) (pt (gx (lof l + i)))) u ^ 2 + (∫ (x : Space), G (ga (lof l + i)) (pt (gx (lof l + i))) x * gradSq u x) / (2 * ga (lof l + i))) = …
  unfold g AD; /-> ⊢ … = gc (lof l + i) * cub (ga (lof l + i) / π) * ip (fun x => G (ga (lof l + i)) (pt (gx (lof l + i))) x) u ^ 2 + (gc (lof l + i) / ga (lof l + i) * ∫ (a : Space), G (ga (lof l + i)) (pt (gx (lof l + i))) a * gradSq u a) / 2 -/ ring
lemma stepA (S : Sc.Facts) (F : SA.Facts) (s) (hs : s < 2) (hu : Trial u) :
    0 ≤ al s * T u u + pv (V (3 * s + 1)) u + sB s * ip u u + ∑ j ∈ range (pn (3 + s)), La s j * ip (L (3 * s) (cs s j)) u ^ 2 := by
  obtain ⟨k0, w0, l0⟩ := F.1 s hs
  --> k0 : 0 < pr s;  w0 : ∀ i < lln (3 * s + 2), 0 < gc (lof (3 * s + 2) + i)
  --> l0 : ∀ j < pn (3 + s), 0 < La s j
  have b := blob _ w0 _ (fun x => SS_2 hs x ▸ scan S (s + 2) (by omega) x) hu
  --> b : pv (V (3 * s + 2)) u ≤ ∑ i ∈ range (lln (3 * s + 2)), AD (lof (3 * s + 2) + i) * ip (g (lof (3 * s + 2) + i)) u ^ 2 + sB (s + 2) * T u u
  have a : -pv (V (3 * s + 2)) u - pv (V (3 * s + 1)) u ≤ sB s * ip u u := by
    rw [pv, pv, ip_self, ← integral_neg, ← integral_sub (by fun_prop) (by fun_prop), ← integral_const_mul]
    --> ⊢ ∫ (a : Space), -(V (3 * s + 2) a * u a ^ 2) - V (3 * s + 1) a * u a ^ 2 ≤ ∫ (a : Space), sB s * u a ^ 2
    refine integral_mono (by fun_prop) (by fun_prop) fun x => ?_
    --> x : Space  ⊢ -(V (3 * s + 2) x * u x ^ 2) - V (3 * s + 1) x * u x ^ 2 ≤ sB s * u x ^ 2
    have := mul_le_mul_of_nonneg_right (SS_0 hs x ▸ scan S s (by omega) x) (sq_nonneg (u x)); dsimp only; /-> this : (-V (3 * s + 2) x - V (3 * s + 1) x) * u x ^ 2 ≤ sB s * u x ^ 2 -/ linarith
  let f := fun i => g (lof (3 * s + 2) + i)
  let ψ := fun j => L (3 * s) (cs s j)
  have tf : ∀ i, Trial (f i) := fun _ => t_g _
  have tp : ∀ i, Trial (ψ i) := fun _ => tL _ _
  let y := fun i => AD (lof (3 * s + 2) + i) * ip (f i) u / pr s
  let z := fun k => ∑ i ∈ range (lln (3 * s + 2)), y i * AH s i k
  have e1 (i j) : cg (f i) (ψ j) = AH s i j := by
    have := cg_ll (n := 1) (c := fun _ => 1) (m := lln (3 * s)) (d := cs s j) (fun _ => tf i) (fun a => t_g (lof (3 * s) + a))
    --> this : cg (lc 1 (fun x => 1) fun x => f i) (lc (lln (3 * s)) (cs s j) fun a => g (lof (3 * s) + a)) = ∑ i_1 ∈ range 1, 1 * ∑ j_1 ∈ range (lln (3 * s)), cs s j j_1 * cg (f i) (g (lof (3 * s) + j_1))
    unfold lc at this; simp only [sum_range_one, one_mul] at this
    --> this : (cg (fun x => f i x) fun x => ∑ x_1 ∈ range (lln (3 * s)), cs s j x_1 * g (lof (3 * s) + x_1) x) = …
    simp only [AH, Abb, gco_eq]; /-> ⊢ cg (f i) (ψ j) = ∑ x ∈ range (lln (3 * s)), cs s j x * (co (g (lof (3 * s + 2) + i)) (g (lof (3 * s) + x)) / (2 * π)) -/ exact this
  have e2 (i j) : ∑ a ∈ range (lln (3 * s)), cs s i a * Ad s j a = cg (ψ i) (ψ j) := by
    simp only [Ad, Ac, gco_eq]; /-> ⊢ ∑ x ∈ range (lln (3 * s)), cs s i x * ∑ x_1 ∈ range (lln (3 * s)), cs s j x_1 * (co (g (lof (3 * s) + x)) (g (lof (3 * s) + x_1)) / (2 * π)) = cg (ψ i) (ψ j) -/ exact (cg_ll (fun _ => t_g _) fun _ => t_g _).symm
  have e3 (i j) : gco (lof (3 * s + 2) + i) (lof (3 * s + 2) + j) = cg (f i) (f j) := gco_eq _ _
  have gr := green2 (tlc (n := lln (3 * s + 2)) (c := y) tf) (tlc (n := pn (3 + s)) (c := z) tp) hu
  --> gr : 2 * (ip (lc (lln (3 * s + 2)) y f) u - ip (lc (pn (3 + s)) z ψ) u) - cg (lc (lln (3 * s + 2)) y f) (lc (lln (3 * s + 2)) y f) + 2 * cg (lc (lln (3 * s + 2)) y f) (lc (pn (3 + s)) z ψ) - cg (lc (pn (3 + s)) z ψ) (lc (pn (3 + s)) z ψ) ≤ T u u
  rw [cg_ll tf tf, cg_ll tf tp, cg_ll tp tp, ← quad_eq, ← quad_eq, ip_lc tf hu, ip_lc tp hu] at gr
  --> gr : 2 * (∑ i ∈ range (lln (3 * s + 2)), y i * ip (f i) u - ∑ i ∈ range (pn (3 + s)), z i * ip (ψ i) u) - quad (lln (3 * s + 2)) (fun i j => cg (f i) (f j)) y + 2 * ∑ i ∈ range (lln (3 * s + 2)), y i * ∑ j ∈ range (pn (3 + s)), z j * cg (f i) (ψ j) - quad (pn (3 + s)) (fun i j => cg (ψ i) (ψ j)) z ≤ T u u
  have p1 := quad_nonneg (F.2.1 s hs) z
  --> p1 : 0 ≤ quad (pn (3 + s)) (fun i j => (1 - pr s / La s i) * kd i j - ∑ a ∈ range (lln (3 * s)), cs s i a * Ad s j a) z
  have p2 := quad_nonneg (F.2.2.1 s hs) y
  --> p2 : 0 ≤ quad (lln (3 * s + 2)) (fun i j => pr s / AD (lof (3 * s + 2) + i) * kd i j - gco (lof (3 * s + 2) + i) (lof (3 * s + 2) + j) + ∑ k ∈ range (pn (3 + s)), AH s i k * AH s j k) y
  simp only [e2, e3] at p1 p2
  --> p1 : 0 ≤ quad (pn (3 + s)) (fun i j => (1 - pr s / La s i) * kd i j - cg (ψ i) (ψ j)) z
  --> p2 : 0 ≤ quad (lln (3 * s + 2)) (fun i j => … - cg (f i) (f j) + …) y
  rw [quad_sub, quad_kd] at p1
  --> p1 : 0 ≤ ∑ i ∈ range (pn (3 + s)), (1 - pr s / La s i) * z i ^ 2 - quad (pn (3 + s)) (fun i j => cg (ψ i) (ψ j)) z
  rw [quad_add, quad_sub, quad_kd, quad_gram] at p2
  --> p2 : 0 ≤ ∑ i ∈ range (lln (3 * s + 2)), pr s / AD (lof (3 * s + 2) + i) * y i ^ 2 - quad (lln (3 * s + 2)) (fun i j => cg (f i) (f j)) y + ∑ k ∈ range (pn (3 + s)), (∑ i ∈ range (lln (3 * s + 2)), y i * AH s i k) * ∑ i ∈ range (lln (3 * s + 2)), y i * AH s i k
  change 0 ≤ _ + ∑ k ∈ _, z k * z k at p2
  --> p2 : 0 ≤ … + ∑ k ∈ range (pn (3 + s)), z k * z k
  have c1 : ∑ i ∈ range (lln (3 * s + 2)), y i * ∑ j ∈ range (pn (3 + s)), z j * cg (f i) (ψ j) = ∑ k ∈ range (pn (3 + s)), z k * z k := by
    simp only [e1, mul_sum, mul_left_comm (y _)]; rw [sum_comm]; simp only [← mul_sum]; /-> ⊢ ∑ x ∈ range (pn (3 + s)), z x * ∑ i ∈ range (lln (3 * s + 2)), y i * AH s i x = ∑ k ∈ range (pn (3 + s)), z k * z k -/ rfl
  have c2 : ∑ i ∈ range (lln (3 * s + 2)), pr s / AD (lof (3 * s + 2) + i) * y i ^ 2 = ∑ i ∈ range (lln (3 * s + 2)), y i * ip (f i) u :=
    sum_congr rfl fun i _ => by
      --> i : ℕ;  x✝ : i ∈ range (lln (3 * s + 2))
      --> ⊢ pr s / AD (lof (3 * s + 2) + i) * y i ^ 2 = y i * ip (f i) u
      by_cases h : AD (lof (3 * s + 2) + i) = 0; /-> h : AD (lof (3 * s + 2) + i) = 0 -/ simp [y, h]
      --> h : ¬AD (lof (3 * s + 2) + i) = 0
      simp only [y]; /-> ⊢ pr s / AD (lof (3 * s + 2) + i) * (AD (lof (3 * s + 2) + i) * ip (f i) u / pr s) ^ 2 = AD (lof (3 * s + 2) + i) * ip (f i) u / pr s * ip (f i) u -/ field_simp
  have c3 : ∑ i ∈ range (lln (3 * s + 2)), AD (lof (3 * s + 2) + i) * ip (f i) u ^ 2 = pr s * ∑ i ∈ range (lln (3 * s + 2)), y i * ip (f i) u := by
    rw [mul_sum]; /-> ⊢ … = ∑ i ∈ range (lln (3 * s + 2)), pr s * (y i * ip (f i) u) -/ exact sum_congr rfl fun i _ => by simp only [y]; /-> i : ℕ;  x✝ : i ∈ range (lln (3 * s + 2))  ⊢ AD (lof (3 * s + 2) + i) * ip (f i) u ^ 2 = pr s * (AD (lof (3 * s + 2) + i) * ip (f i) u / pr s * ip (f i) u) -/ field_simp
  have c4 : ∑ j ∈ range (pn (3 + s)), (2 * pr s * (z j * ip (ψ j) u) + pr s * ((1 - pr s / La s j) * z j ^ 2)) ≤ ∑ j ∈ range (pn (3 + s)), (pr s * (z j * z j) + La s j * ip (ψ j) u ^ 2) :=
    sum_le_sum fun j hj => by
      --> j : ℕ;  hj : j ∈ range (pn (3 + s))
      --> ⊢ 2 * pr s * (z j * ip (ψ j) u) + pr s * ((1 - pr s / La s j) * z j ^ 2) ≤ pr s * (z j * z j) + La s j * ip (ψ j) u ^ 2
      have p := l0 j (mem_range.1 hj)
      --> p : 0 < La s j
      rw [← sub_nonneg]; refine le_of_le_of_eq (b := (pr s * z j - La s j * ip (ψ j) u) ^ 2 / La s j) (by positivity) ?_
      --> ⊢ (pr s * z j - La s j * ip (ψ j) u) ^ 2 / La s j = … - (2 * pr s * (z j * ip (ψ j) u) + pr s * ((1 - pr s / La s j) * z j ^ 2))
      field_simp; /-> ⊢ … = La s j * (pr s * z j ^ 2 + La s j * ip (ψ j) u ^ 2) - pr s * z j * (La s j * ip (ψ j) u * 2 + z j * (La s j - pr s)) -/ ring
  simp only [sum_add_distrib, ← mul_sum] at c4
  --> c4 : 2 * pr s * ∑ i ∈ range (pn (3 + s)), z i * ip (ψ i) u + pr s * ∑ i ∈ range (pn (3 + s)), (1 - pr s / La s i) * z i ^ 2 ≤ pr s * ∑ i ∈ range (pn (3 + s)), z i * z i + ∑ x ∈ range (pn (3 + s)), La s x * ip (ψ x) u ^ 2
  rw [c1] at gr; rw [c2] at p2
  --> gr : … + 2 * ∑ k ∈ range (pn (3 + s)), z k * z k - … ≤ T u u
  --> p2 : 0 ≤ ∑ i ∈ range (lln (3 * s + 2)), y i * ip (f i) u - … + ∑ k ∈ range (pn (3 + s)), z k * z k
  have := mul_le_mul_of_nonneg_left (add_le_add_three gr p1 p2) k0.le
  unfold al; simp only [f, ψ] at *; linarith
end My
end
end

-- Module Fo
section
noncomputable section
open QM Finset Real Numerics
set_option maxHeartbeats 1000000
namespace My
def II (K u v : Fn) : ℝ := ∫ x, ∫ y, u x * v y * K (x - y)
lemma LL_mul (l c d x) : L l c x * L l d x = ∑ p ∈ range (lln l) ×ˢ range (lln l), c p.1 * d p.2 * (g (lof l + p.1) x * g (lof l + p.2) x) := by
  simp only [L, lc, sum_mul_sum, sum_product]; /-> ⊢ ∑ i ∈ range (lln l), ∑ j ∈ range (lln l), c i * g (lof l + i) x * (d j * g (lof l + j) x) = ∑ x_1 ∈ range (lln l), ∑ x_2 ∈ range (lln l), c x_1 * d x_2 * (g (lof l + x_1) x * g (lof l + x_2) x) -/ exact sum_congr rfl fun _ _ => sum_congr rfl fun _ _ => by ring
def PG (f : ℝ → ℝ → ℝ → ℝ) (o a b : ℕ) : ℝ := gk (o + pa a) (o + pb a) * gk (o + pa b) (o + pb b) *
  f (ga (o + pa a) + ga (o + pb a)) (ga (o + pa b) + ga (o + pb b)) (‖pt (gp (o + pa a) (o + pb a)) - pt (gp (o + pa b) (o + pb b))‖ ^ 2)
lemma II_g {K : Fn} (i j k l) : II K (fun x => g i x * g j x) (fun x => g k x * g l x) = gk i j * gk k l * II K (G (ga i + ga j) (pt (gp i j))) (G (ga k + ga l) (pt (gp k l))) := by
  simp only [II, g_mul, ← integral_const_mul]; congr 1; ext x; congr 1; ext y; /-> x y : Space  ⊢ gk i j * G (ga i + ga j) (pt (gp i j)) x * (gk k l * G (ga k + ga l) (pt (gp k l)) y) * K (x - y) = gk i j * gk k l * (G (ga i + ga j) (pt (gp i j)) x * G (ga k + ga l) (pt (gp k l)) y * K (x - y)) -/ ring
lemma four (F : Ga.Facts) {K : Fn} (hK : Weight K) (f : ℝ → ℝ → ℝ → ℝ) (hs : ∀ a b d, f a b d = f b a d)
    (hf : ∀ a b P Q, 0 < a → 0 < b → II K (G a P) (G b Q) = f a b (‖P - Q‖ ^ 2)) (n) (hn : n < 3) (C : ℕ → ℕ → ℝ) (p q r s) :
    II K (fun x => L (n + 8) (C p) x * L (n + 8) (C q) x) (fun x => L (n + 8) (C r) x * L (n + 8) (C s) x) =
    ∑ i ∈ range (lln (n + 8)), C p i * ∑ j ∈ range (lln (n + 8)), C q j * ∑ k ∈ range (lln (n + 8)), C (min r s) k * ∑ l ∈ range (lln (n + 8)), C (max r s) l *
      PG f (lof (n + 8)) (max (pid i j) (pid k l)) (min (pid i j) (pid k l)) := by
  have e (a b) : PG f (lof (n + 8)) (max a b) (min a b) = PG f (lof (n + 8)) a b := by
    rcases le_total a b with h | h <;> simp only [h, max_eq_left, max_eq_right, min_eq_left, min_eq_right]
    --> h : a ≤ b  ⊢ PG f (lof (n + 8)) b a = PG f (lof (n + 8)) a b
    rw [PG, PG, hs, norm_sub_rev]; ring
  have e2 (x) : L (n + 8) (C r) x * L (n + 8) (C s) x = L (n + 8) (C (min r s)) x * L (n + 8) (C (max r s)) x := by
    rcases le_total r s with h | h <;> simp [h, mul_comm]
  simp only [e, e2]; simp only [II, LL_mul]
  rw [interaction_sum_sum hK _ _ _ _ (fun _ _ => by fun_prop) (fun _ _ => by fun_prop)]
  simp only [sum_product, mul_sum]
  refine sum_congr rfl fun i hi => sum_congr rfl fun j hj => sum_congr rfl fun k hk => sum_congr rfl fun l hl => ?_
  --> i : ℕ;  hi : i ∈ range (lln (n + 8));  j : ℕ;  hj : j ∈ range (lln (n + 8));  k : ℕ
  --> hk : k ∈ range (lln (n + 8));  l : ℕ;  hl : l ∈ range (lln (n + 8))
  --> ⊢ C p i * C q j * (C (min r s) k * C (max r s) l * ∫ (x : Space) (y : Space), g (lof (n + 8) + i) x * g (lof (n + 8) + j) x * (g (lof (n + 8) + k) y * g (lof (n + 8) + l) y) * K (x - y)) = C p i * (C q j * (C (min r s) k * (C (max r s) l * PG f (lof (n + 8)) (pid i j) (pid k l))))
  rw [mem_range] at *
  --> hi : i < lln (n + 8);  hj : j < lln (n + 8);  hk : k < lln (n + 8);  hl : l < lln (n + 8)
  rw [PG, ← hf _ _ _ _ (ga2 _ _) (ga2 _ _), ← II_g]
  --> ⊢ … = C p i * (C q j * (C (min r s) k * (C (max r s) l * II K (fun x => g (lof (n + 8) + pa (pid i j)) x * g (lof (n + 8) + pb (pid i j)) x) fun x => g (lof (n + 8) + pa (pid k l)) x * g (lof (n + 8) + pb (pid k l)) x)))
  simp only [II, (pack F hn hi hj _ _).2, (pack F hn hk hl _ _).2]; /-> ⊢ C p i * C q j * (C (min r s) k * C (max r s) l * ∫ (x : Space) (y : Space), … * (g (lof (n + 8) + pa (pid k l)) y * g (lof (n + 8) + pb (pid k l)) y) * K (x - y)) = C p i * (C q j * (C (min r s) k * (C (max r s) l * ∫ (x : Space) (y : Space), g (lof (n + 8) + pa (pid i j)) x * g (lof (n + 8) + pb (pid i j)) x * (g (lof (n + 8) + pa (pid k l)) y * g (lof (n + 8) + pb (pid k l)) y) * K (x - y)))) -/ ring
end My
end
end

-- Module Sd
section
noncomputable section
open QM Finset Real Numerics
set_option maxHeartbeats 1000000
namespace My
def S4 (F : ℕ → ℕ → ℕ → ℕ → ℝ) : ℝ := ∑ p ∈ range MM, ∑ q ∈ range MM, ∑ r ∈ range MM, ∑ t ∈ range MM, F p q r t
section
variable (F H : ℕ → ℕ → ℕ → ℕ → ℝ)
lemma s12 : S4 F = S4 fun p q r t => F q p r t := sum_comm
lemma s23 : S4 F = S4 fun p q r t => F p r q t := sum_congr rfl fun _ _ => sum_comm
lemma s34 : S4 F = S4 fun p q r t => F p q t r := sum_congr rfl fun _ _ => sum_congr rfl fun _ _ => sum_comm
lemma S4_add : S4 (fun p q r t => F p q r t + H p q r t) = S4 F + S4 H := by simp only [S4, sum_add_distrib]
lemma S4_mul (c : ℝ) : S4 (fun p q r t => c * F p q r t) = c * S4 F := by simp only [S4, mul_sum]
end
lemma sum_flat (f : ℕ → ℝ) (a b) : ∑ i ∈ range (a * b), f i = ∑ p ∈ range a, ∑ q ∈ range b, f (p * b + q) := by
  rw [← sum_range_div_mod]; simp only [Nat.div_add_mod']
lemma S4_flat (F) : S4 F = ∑ i ∈ range M2, ∑ j ∈ range M2, F (i / MM) (i % MM) (j / MM) (j % MM) := by
  unfold S4 M2; rw [← sum_range_div_mod]; /-> ⊢ ∑ p ∈ range (MM * MM), ∑ r ∈ range MM, ∑ t ∈ range MM, F (p / MM) (p % MM) r t = ∑ i ∈ range (MM * MM), ∑ j ∈ range (MM * MM), … -/ exact sum_congr rfl fun _ _ => (sum_range_div_mod _ _ _).symm
lemma ZZ_psd (b n) : psd n (ZZ b) := by
  refine psd_congr (psd_sum (s := (range n).image ppar) fun z _ => psd_gram n (range (rk b z)) fun i k => if ppar i = z then Ld b i k else 0) fun i hi j hj => ?_
  --> i : ℕ;  hi : i < n;  j : ℕ;  hj : j < n
  --> ⊢ (∑ a ∈ image ppar (range n), ∑ a_1 ∈ range (rk b a), (if ppar i = a then Ld b i a_1 else 0) * if ppar j = a then Ld b j a_1 else 0) = ZZ b i j
  rw [sum_eq_single_of_mem (ppar i) (mem_image_of_mem _ (mem_range.2 hi)) (fun z _ h => by simp [h.symm])]
  --> ⊢ (∑ a ∈ range (rk b (ppar i)), (if ppar i = ppar i then Ld b i a else 0) * if ppar j = ppar i then Ld b j a else 0) = ZZ b i j
  by_cases e : ppar j = ppar i <;> rcases le_total i j with h | h <;> simp [ZZ, Z0, h, e, mul_comm, eq_comm (a := ppar i)]
lemma Z_nn (b) (v : ℕ → ℕ → Fock) : 0 ≤ S4 fun p q r t => Z4 b p q r t * inner ℝ (v p q) (v r t) := by
  simp only [S4_flat, Z4, Nat.div_add_mod']; /-> ⊢ 0 ≤ ∑ x ∈ range M2, ∑ x_1 ∈ range M2, ZZ b x x_1 * inner ℝ (v (x / MM) (x % MM)) (v (x_1 / MM) (x_1 % MM)) -/ exact Fock.sum_inner_nonneg (ZZ_psd _ _) _
lemma Z_nn1 (v : ℕ → ℕ → Fock) (w : Fock) : 0 ≤ (S4 fun p q r t => Z4 1 p q r t * inner ℝ (v p q) (v r t)) +
    2 * ∑ p ∈ range MM, ∑ q ∈ range MM, ZZ 1 (p * MM + q) M2 * inner ℝ (v p q) w + ZZ 1 M2 M2 * inner ℝ w w := by
  have h := Fock.sum_inner_nonneg (ZZ_psd 1 (M2 + 1)) fun i => if i ∈ range M2 then v (i / MM) (i % MM) else w
  --> h : 0 ≤ ∑ i ∈ range (M2 + 1), ∑ j ∈ range (M2 + 1), ZZ 1 i j * inner ℝ (if i ∈ range M2 then v (i / MM) (i % MM) else w) (if j ∈ range M2 then v (j / MM) (j % MM) else w)
  have e (i) : ZZ 1 M2 i = ZZ 1 i M2 := by rw [ZZ, ZZ, max_comm, min_comm]
  simp +contextual only [sum_range_succ, sum_add_distrib, if_true, notMem_range_self, if_false, e, real_inner_comm (v _ _) w] at h
  --> h : 0 ≤ ∑ x ∈ range M2, ∑ x_1 ∈ range M2, ZZ 1 x x_1 * inner ℝ (v (x / MM) (x % MM)) (v (x_1 / MM) (x_1 % MM)) + ∑ x ∈ range M2, ZZ 1 x M2 * inner ℝ (v (x / MM) (x % MM)) w + (∑ x ∈ range M2, ZZ 1 x M2 * inner ℝ (v (x / MM) (x % MM)) w + ZZ 1 M2 M2 * inner ℝ w w)
  rw [← sum_range_div_mod, ← M2]; simp only [S4_flat, Z4, Nat.div_add_mod']; /-> ⊢ 0 ≤ ∑ x ∈ range M2, ∑ x_1 ∈ range M2, ZZ 1 x x_1 * inner ℝ (v (x / MM) (x % MM)) (v (x_1 / MM) (x_1 % MM)) + 2 * ∑ x ∈ range M2, ZZ 1 x M2 * inner ℝ (v (x / MM) (x % MM)) w + ZZ 1 M2 M2 * inner ℝ w w -/ linarith
variable {cnt : ℕ → ℕ} (m : SpinOrbitals (· % 2) cnt)
def g1 (p q : ℕ) : ℝ := ∑ s ∈ range 2, m.γ (2 * p + s) (2 * q + s)
def g2 (p q r t : ℕ) : ℝ := ∑ s ∈ range 2, ∑ z ∈ range 2, m.Γ (2 * p + s) (2 * q + z) (2 * r + s) (2 * t + z)
lemma sdp : 0 ≤ cS + ∑ a ∈ range MM, ∑ b ∈ range MM, hS a b * g1 m a b + (S4 fun p q r t => X4 p q r t * g2 m p q r t) / 2 := by
  have d0 (p q) : SpinOrbitals.δ (2 * p) (2 * q) = kd p q := by simp [SpinOrbitals.δ, kd]
  have d1 (p q) : SpinOrbitals.δ (2 * p + 1) (2 * q + 1) = kd p q := by simp [SpinOrbitals.δ, kd]
  have d2 (p q) : SpinOrbitals.δ (2 * p + 1) (2 * q) = 0 := if_neg (by omega)
  have d3 (p q) : SpinOrbitals.δ (2 * p) (2 * q + 1) = 0 := if_neg (by omega)
  let A := fun s z p q => m.c (2 * p + s) (m.c (2 * q + z) m.Ψ)
  let B := fun s z p q => m.c (2 * q + z) (m.a (2 * p + s) m.Ψ)
  have hQ := add_nonneg (add_nonneg (Z_nn 0 (A 0 0)) (Z_nn 0 (A 0 1))) (add_nonneg (Z_nn 0 (A 1 0)) (Z_nn 0 (A 1 1)))
  --> hQ : 0 ≤ ((S4 fun p q r t => Z4 0 p q r t * inner ℝ (A 0 0 p q) (A 0 0 r t)) + S4 fun p q r t => Z4 0 p q r t * inner ℝ (A 0 1 p q) (A 0 1 r t)) + ((S4 fun p q r t => Z4 0 p q r t * inner ℝ (A 1 0 p q) (A 1 0 r t)) + S4 fun p q r t => Z4 0 p q r t * inner ℝ (A 1 1 p q) (A 1 1 r t))
  have hT := add_nonneg (mul_nonneg zero_le_two (add_nonneg (Z_nn 2 (B 0 1)) (Z_nn 2 (B 1 0)))) (Z_nn 2 fun p q => B 0 0 p q - B 1 1 p q)
  --> hT : 0 ≤ 2 * ((S4 fun p q r t => Z4 2 p q r t * inner ℝ (B 0 1 p q) (B 0 1 r t)) + S4 fun p q r t => Z4 2 p q r t * inner ℝ (B 1 0 p q) (B 1 0 r t)) + S4 fun p q r t => Z4 2 p q r t * inner ℝ (B 0 0 p q - B 1 1 p q) (B 0 0 r t - B 1 1 r t)
  have hG := Z_nn1 (fun p q => B 0 0 p q + B 1 1 p q) m.Ψ
  --> hG : 0 ≤ (S4 fun p q r t => Z4 1 p q r t * inner ℝ (B 0 0 p q + B 1 1 p q) (B 0 0 r t + B 1 1 r t)) + 2 * ∑ p ∈ range MM, ∑ q ∈ range MM, ZZ 1 (p * MM + q) M2 * inner ℝ (B 0 0 p q + B 1 1 p q) m.Ψ + ZZ 1 M2 M2 * inner ℝ m.Ψ m.Ψ
  have eQ (p q r t) : inner ℝ (A 0 0 p q) (A 0 0 r t) + inner ℝ (A 0 1 p q) (A 0 1 r t) + (inner ℝ (A 1 0 p q) (A 1 0 r t) + inner ℝ (A 1 1 p q) (A 1 1 r t)) =
      (4 * kd p r * kd q t - 2 * kd p t * kd q r) + -2 * (kd p r * g1 m q t) + -2 * (kd q t * g1 m p r) + kd p t * g1 m q r + kd q r * g1 m p t + g2 m p q r t := by
    simp only [A, m.Q, g1, g2, sum_range_succ, sum_range_zero, add_zero, d0, d1, d2, d3, m.Γ_comm (2 * r), m.Γ_comm (2 * r + 1), m.γ_comm]; ring
  have eG (p q r t) : inner ℝ (B 0 0 p q + B 1 1 p q) (B 0 0 r t + B 1 1 r t) = kd q t * g1 m p r + g2 m p t q r := by
    simp only [B, inner_add_left, inner_add_right, m.G, g1, g2, sum_range_succ, sum_range_zero, add_zero, d0, d1, d2, d3, m.Γ_swap_right _ _ (2 * r) (2 * q), m.Γ_swap_right _ _ (2 * r + 1) (2 * q), m.Γ_swap_right _ _ (2 * r) (2 * q + 1), m.Γ_swap_right _ _ (2 * r + 1) (2 * q + 1)]; ring
  have eT (p q r t) : 2 * (inner ℝ (B 0 1 p q) (B 0 1 r t) + inner ℝ (B 1 0 p q) (B 1 0 r t)) + inner ℝ (B 0 0 p q - B 1 1 p q) (B 0 0 r t - B 1 1 r t) = 3 * (kd q t * g1 m p r) + -1 * g2 m p t q r + -2 * g2 m p t r q := by
    simp only [B, inner_sub_left, inner_sub_right, m.G, g1, g2, sum_range_succ, sum_range_zero, add_zero, d0, d1, d2, d3, m.Γ_swap_right _ _ (2 * r) (2 * q), m.Γ_swap_right _ _ (2 * r + 1) (2 * q), m.Γ_swap_right _ _ (2 * r) (2 * q + 1), m.Γ_swap_right _ _ (2 * r + 1) (2 * q + 1)]; ring
  have e1 (p q) : inner ℝ (B 0 0 p q + B 1 1 p q) m.Ψ = g1 m p q := by
    simp only [B, inner_add_left, m.adjoint, g1, sum_range_succ, sum_range_zero, zero_add]; /-> ⊢ inner ℝ ((m.a (2 * p + 0)) m.Ψ) ((m.a (2 * q + 0)) m.Ψ) + inner ℝ ((m.a (2 * p + 1)) m.Ψ) ((m.a (2 * q + 1)) m.Ψ) = m.γ (2 * p + 0) (2 * q + 0) + m.γ (2 * p + 1) (2 * q + 1) -/ rfl
  simp only [← S4_add, ← S4_mul, ← mul_add, mul_left_comm 2 (Z4 _ _ _ _ _), eQ, eT] at hQ hT
  --> hQ : 0 ≤ S4 fun p q r t => Z4 0 p q r t * (4 * kd p r * kd q t - 2 * kd p t * kd q r + -2 * (kd p r * g1 m q t) + -2 * (kd q t * g1 m p r) + kd p t * g1 m q r + kd q r * g1 m p t + g2 m p q r t)
  --> hT : 0 ≤ S4 fun p q r t => Z4 2 p q r t * (3 * (kd q t * g1 m p r) + -1 * g2 m p t q r + -2 * g2 m p t r q)
  simp only [eG, e1, m.normal] at hG
  --> hG : 0 ≤ (S4 fun p q r t => Z4 1 p q r t * (kd q t * g1 m p r + g2 m p t q r)) + 2 * ∑ x ∈ range MM, ∑ x_1 ∈ range MM, ZZ 1 (x * MM + x_1) M2 * g1 m x x_1 + ZZ 1 M2 M2 * 1
  simp only [mul_add, mul_left_comm (Z4 _ _ _ _ _) (-2), mul_left_comm (Z4 _ _ _ _ _) (-1), mul_left_comm (Z4 _ _ _ _ _) 3, S4_add, S4_mul] at hQ hT hG
  --> hQ : 0 ≤ (((((S4 fun p q r t => Z4 0 p q r t * (4 * kd p r * kd q t - 2 * kd p t * kd q r)) + -2 * S4 fun p q r t => Z4 0 p q r t * (kd p r * g1 m q t)) + -2 * S4 fun p q r t => Z4 0 p q r t * (kd q t * g1 m p r)) + S4 fun p q r t => Z4 0 p q r t * (kd p t * g1 m q r)) + S4 fun p q r t => Z4 0 p q r t * (kd q r * g1 m p t)) + S4 fun p q r t => Z4 0 p q r t * g2 m p q r t
  --> hT : 0 ≤ ((3 * S4 fun p q r t => Z4 2 p q r t * (kd q t * g1 m p r)) + -1 * S4 fun p q r t => Z4 2 p q r t * g2 m p t q r) + -2 * S4 fun p q r t => Z4 2 p q r t * g2 m p t r q
  --> hG : 0 ≤ ((S4 fun p q r t => Z4 1 p q r t * (kd q t * g1 m p r)) + S4 fun p q r t => Z4 1 p q r t * g2 m p t q r) + … + ZZ 1 M2 M2 * 1
  have y1 (p q r t) : g2 m q p t r = g2 m p q r t := by
    unfold g2; rw [sum_comm]; /-> ⊢ ∑ y ∈ range 2, ∑ x ∈ range 2, m.Γ (2 * q + x) (2 * p + y) (2 * t + x) (2 * r + y) = ∑ s ∈ range 2, ∑ z ∈ range 2, m.Γ (2 * p + s) (2 * q + z) (2 * r + s) (2 * t + z) -/ exact sum_congr rfl fun _ _ => sum_congr rfl fun _ _ => by rw [m.Γ_swap_left, m.Γ_swap_right, neg_neg]
  have y2 (p q r t) : g2 m r t p q = g2 m p q r t := sum_congr rfl fun _ _ => sum_congr rfl fun _ _ => m.Γ_comm _ _ _ _
  have z1 (C : ℕ → ℕ → ℕ → ℕ → ℝ) : (S4 fun p q r t => C q p t r * g2 m p q r t) = S4 fun p q r t => C p q r t * g2 m p q r t := by
    rw [s12, s34]; congr 1; ext p q r t; /-> p q r t : ℕ  ⊢ C p q r t * g2 m q p t r = C p q r t * g2 m p q r t -/ rw [y1]
  have z2 (C : ℕ → ℕ → ℕ → ℕ → ℝ) : (S4 fun p q r t => C r t p q * g2 m p q r t) = S4 fun p q r t => C p q r t * g2 m p q r t := by
    rw [s23, s12, s34, s23]; congr 1; ext p q r t; /-> p q r t : ℕ  ⊢ C p q r t * g2 m r t p q = C p q r t * g2 m p q r t -/ rw [y2]
  have x1 : (S4 fun p q r t => X4 p q r t * g2 m p q r t) = 2 * S4 fun p q r t => CC p q r t * g2 m p q r t := by
    simp only [X4, div_eq_inv_mul, mul_assoc, add_mul, S4_add, S4_mul]
    --> ⊢ 2⁻¹ * ((((S4 …) + S4 fun p q r t => CC q p t r * g2 m p q r t) + S4 fun p q r t => CC r t p q * g2 m p q r t) + S4 fun p q r t => CC t r q p * g2 m p q r t) = 2 * S4 fun p q r t => CC p q r t * g2 m p q r t
    linarith [z1 CC, z2 CC, z1 fun p q r t => CC r t p q]
  have x2 : ∑ a ∈ range MM, ∑ b ∈ range MM, hS a b * g1 m a b = (S4 fun a b x y => (Z4 0 x a b y + Z4 0 a x y b + -2 * Z4 0 x a y b + -2 * Z4 0 a x b y + Z4 1 a x b y + 3 * Z4 2 a x b y) * (kd x y * g1 m a b)) +
      2 * ∑ p ∈ range MM, ∑ q ∈ range MM, ZZ 1 (p * MM + q) M2 * g1 m p q := by
    simp only [S4, mul_sum, ← sum_add_distrib]
    --> ⊢ … = ∑ x ∈ range MM, ∑ x_1 ∈ range MM, (∑ x_2 ∈ range MM, ∑ x_3 ∈ range MM, (Z4 0 x_2 x x_1 x_3 + Z4 0 x x_2 x_3 x_1 + -2 * Z4 0 x_2 x x_3 x_1 + -2 * Z4 0 x x_2 x_1 x_3 + Z4 1 x x_2 x_1 x_3 + 3 * Z4 2 x x_2 x_1 x_3) * (kd x_2 x_3 * g1 m x x_1) + 2 * (ZZ 1 (x * MM + x_1) M2 * g1 m x x_1))
    refine sum_congr rfl fun _ _ => sum_congr rfl fun _ _ => ?_
    --> x✝³ : ℕ;  x✝² : x✝³ ∈ range MM;  x✝¹ : ℕ;  x✝ : x✝¹ ∈ range MM
    --> ⊢ hS x✝³ x✝¹ * g1 m x✝³ x✝¹ = ∑ x ∈ range MM, ∑ x_1 ∈ range MM, (Z4 0 x x✝³ x✝¹ x_1 + Z4 0 x✝³ x x_1 x✝¹ + -2 * Z4 0 x x✝³ x_1 x✝¹ + -2 * Z4 0 x✝³ x x✝¹ x_1 + Z4 1 x✝³ x x✝¹ x_1 + 3 * Z4 2 x✝³ x x✝¹ x_1) * (kd x x_1 * g1 m x✝³ x✝¹) + 2 * (ZZ 1 (x✝³ * MM + x✝¹) M2 * g1 m x✝³ x✝¹)
    rw [hS, add_mul, mul_assoc, sum_mul]; congr 1; refine sum_congr rfl fun _ _ => ?_
    --> x✝⁴ : x✝⁵ ∈ range MM
    --> ⊢ (∑ y ∈ range MM, kd x✝¹ y * (Z4 0 x✝¹ x✝⁵ x✝³ y + Z4 0 x✝⁵ x✝¹ y x✝³ - 2 * Z4 0 x✝¹ x✝⁵ y x✝³ - 2 * Z4 0 x✝⁵ x✝¹ x✝³ y + Z4 1 x✝⁵ x✝¹ x✝³ y + 3 * Z4 2 x✝⁵ x✝¹ x✝³ y)) * g1 m x✝⁵ x✝³ = ∑ x ∈ range MM, (Z4 0 x✝¹ x✝⁵ x✝³ x + Z4 0 x✝⁵ x✝¹ x x✝³ + -2 * Z4 0 x✝¹ x✝⁵ x x✝³ + -2 * Z4 0 x✝⁵ x✝¹ x✝³ x + Z4 1 x✝⁵ x✝¹ x✝³ x + 3 * Z4 2 x✝⁵ x✝¹ x✝³ x) * (kd x✝¹ x * g1 m x✝⁵ x✝³)
    rw [sum_mul]; /-> ⊢ ∑ i ∈ range MM, kd x✝¹ i * (Z4 0 x✝¹ x✝⁵ x✝³ i + Z4 0 x✝⁵ x✝¹ i x✝³ - 2 * Z4 0 x✝¹ x✝⁵ i x✝³ - 2 * Z4 0 x✝⁵ x✝¹ x✝³ i + Z4 1 x✝⁵ x✝¹ x✝³ i + 3 * Z4 2 x✝⁵ x✝¹ x✝³ i) * g1 m x✝⁵ x✝³ = … -/ exact sum_congr rfl fun _ _ => by ring
  have x3 (p q r t) : CC p q r t = Z4 0 p q r t + Z4 1 p r t q + -1 * Z4 2 p r t q + -2 * Z4 2 p t r q := by unfold CC; /-> ⊢ Z4 0 p q r t + Z4 1 p r t q - Z4 2 p r t q - 2 * Z4 2 p t r q = … -/ ring
  rw [x1, x2]; simp only [x3, add_mul, mul_assoc, S4_add, S4_mul]
  have p1 := s23 fun p q r t => Z4 0 p q r t * (kd q t * g1 m p r)
  --> p1 : (S4 fun p q r t => Z4 0 p q r t * (kd q t * g1 m p r)) = S4 fun p q r t => Z4 0 p r q t * (kd r t * g1 m p q)
  --> ⊢ (long)
  have p2 := s23 fun p q r t => Z4 1 p q r t * (kd q t * g1 m p r)
  --> p2 : (S4 fun p q r t => Z4 1 p q r t * (kd q t * g1 m p r)) = S4 fun p q r t => Z4 1 p r q t * (kd r t * g1 m p q)
  --> ⊢ (long)
  have p3 := s23 fun p q r t => Z4 2 p q r t * (kd q t * g1 m p r)
  --> p3 : (S4 fun p q r t => Z4 2 p q r t * (kd q t * g1 m p r)) = S4 fun p q r t => Z4 2 p r q t * (kd r t * g1 m p q)
  --> ⊢ (long)
  have p4 := ((s12 fun p q r t => Z4 0 p q r t * (kd p r * g1 m q t)).trans (s34 _)).trans (s23 _)
  --> p4 : (S4 fun p q r t => Z4 0 p q r t * (kd p r * g1 m q t)) = S4 fun p q r t => Z4 0 r p t q * (kd r t * g1 m p q)
  --> ⊢ (long)
  have p5 := (s12 fun p q r t => Z4 0 p q r t * (kd p t * g1 m q r)).trans (s23 _)
  --> p5 : (S4 fun p q r t => Z4 0 p q r t * (kd p t * g1 m q r)) = S4 fun p q r t => Z4 0 r p q t * (kd r t * g1 m p q)
  --> ⊢ (long)
  have p6 := (s34 fun p q r t => Z4 0 p q r t * (kd q r * g1 m p t)).trans (s23 _)
  --> p6 : (S4 fun p q r t => Z4 0 p q r t * (kd q r * g1 m p t)) = S4 fun p q r t => Z4 0 p r t q * (kd r t * g1 m p q)
  --> ⊢ (long)
  have p7 := (s34 fun p q r t => Z4 1 p q r t * g2 m p t q r).trans (s23 _)
  --> p7 : (S4 fun p q r t => Z4 1 p q r t * g2 m p t q r) = S4 fun p q r t => Z4 1 p r t q * g2 m p q r t
  --> ⊢ (long)
  have p8 := (s34 fun p q r t => Z4 2 p q r t * g2 m p t q r).trans (s23 _)
  --> p8 : (S4 fun p q r t => Z4 2 p q r t * g2 m p t q r) = S4 fun p q r t => Z4 2 p r t q * g2 m p q r t
  --> ⊢ (long)
  have p9 := ((s23 fun p q r t => Z4 2 p q r t * g2 m p t r q).trans (s34 _)).trans (s23 _)
  --> p9 : (S4 fun p q r t => Z4 2 p q r t * g2 m p t r q) = S4 fun p q r t => Z4 2 p t r q * g2 m p q r t
  --> ⊢ (long)
  have c : cS = (S4 fun p q r t => Z4 0 p q r t * (4 * kd p r * kd q t - 2 * kd p t * kd q r)) + ZZ 1 M2 M2 := rfl
  linarith
end My
end
end

-- Module Ra
def Ra.Facts : Prop :=
  (((Numerics.«mesh» (0 : ℕ)) = (0 : ℝ)) ∧ (((Numerics.«mesh» (Numerics.«pn» (7 : ℕ))) = (0 : ℝ)) ∧ ((0 : ℕ) < (Numerics.«pn» (7 : ℕ))))) ∧
  (∀ «i» : ℕ, «i» < (Numerics.«pn» (7 : ℕ)) → (((0 : ℝ) ≤ (Numerics.«mesh» «i»)) ∧ ((∀ «r» : ℕ, «r» < (11 : ℕ) → ((Numerics.«rB» «r») ≤ … (the rest restates the numerics in Lean)
section
noncomputable section
open QM Finset Real Numerics
set_option maxHeartbeats 1000000
namespace My
def rf (r : ℕ) (x : ℝ) : ℝ := ry r / x ^ 2 + rz r / x + ∑ j ∈ range (rj r), rq r j * softCoulomb (rm r j) x + ∑ j ∈ range (lln (rl r)), rc r j * exp (-ra r j * x ^ 2)
lemma rb_nn (t) : 0 ≤ rb t := by unfold rb; split_ifs; /-> h✝ : t = 0  ⊢ 0 ≤ 0 -/ exacts [le_rfl, (ga_pos _).le]
lemma nZ_pos (a) : 0 < nZ a := by unfold nZ; split_ifs <;> norm_num
lemma rad (F : Ra.Facts) {x : ℝ} (hx : 0 < x) : ∃ i < pn 7, ∀ r, rL r i ≤ rf r x := by
  obtain ⟨a, b, c⟩ := F.1
  --> a : mesh 0 = 0;  b : mesh (pn 7) = 0;  c : 0 < pn 7
  have : ∀ n, (∃ i < n, mesh i ≤ x ∧ x ≤ mesh (i + 1)) ∨ mesh n ≤ x := fun n => by
    --> n : ℕ  ⊢ (∃ i < n, mesh i ≤ x ∧ x ≤ mesh (i + 1)) ∨ mesh n ≤ x
    induction n with
    --> ⊢ (∃ i < 0, mesh i ≤ x ∧ x ≤ mesh (i + 1)) ∨ mesh 0 ≤ x
    | zero => right; /-> ⊢ mesh 0 ≤ x -/ linarith
    | succ n ih =>
      --> ih : (∃ i < n, mesh i ≤ x ∧ x ≤ mesh (i + 1)) ∨ mesh n ≤ x
      --> ⊢ (∃ i < n + 1, mesh i ≤ x ∧ x ≤ mesh (i + 1)) ∨ mesh (n + 1) ≤ x
      rcases ih with ⟨i, h, k⟩ | h
      --> i : ℕ;  h : i < n;  k : mesh i ≤ x ∧ x ≤ mesh (i + 1)
      · exact .inl ⟨i, by omega, k⟩
      --> h : mesh n ≤ x
      · exact (le_total x _).imp (fun k => ⟨n, by omega, h, k⟩) id
  obtain ⟨i, hi, h1, h2⟩ : ∃ i < pn 7, mesh i ≤ x ∧ (mesh (i + 1) = 0 ∨ x ≤ mesh (i + 1)) := by
    rcases this (pn 7 - 1) with ⟨i, h, k, l⟩ | h
    --> i : ℕ;  h : i < pn 7 - 1;  k : mesh i ≤ x;  l : x ≤ mesh (i + 1)
    · exact ⟨i, by omega, k, .inr l⟩
    --> h : mesh (pn 7 - 1) ≤ x
    · exact ⟨_, by omega, h, .inl (by rwa [Nat.sub_add_cancel c])⟩
  refine ⟨i, hi, fun r => ?_⟩
  --> r : ℕ
  have M : Minorant (mesh i) 4 (rf r) (rP r) := ((minorant_poles (ry r) (rz r) (by
    --> ⊢ 0 < ry r ∨ ry r = 0 ∧ 0 ≤ rz r
    have := (nZ_pos (r - 5)).le; have : 0 < yH := exp_pos _
    unfold ry rz; split_ifs <;> first | omega | simp_all)).add (.sum fun j _ => minorant_soft (rq r j) (rm r j))).add
    (.sum fun j _ => minorant_gaussian (a := ra r j) (rc r j) (by unfold ra; split_ifs; /-> j : ℕ;  x✝ : j < lln (rl r);  h✝ : r = 11  ⊢ 0 ≤ rb j -/ exacts [rb_nn _, (ga_pos _).le]))
  exact Minorant.le (g := fun k => mesh (i + k)) (m := 1) M (fun k hk => by obtain rfl : k = 0 := (by omega); exact le_rfl) one_pos (F.2.1 i hi).1 hx h1 h2
lemma radB (F : Ra.Facts) {x y : Space} (hx : x ≠ y) (r) (hr : r < 11) : rB r ≤ rf r ‖x - y‖ := by
  obtain ⟨i, a, b⟩ := rad F (norm_sub_pos_iff.2 hx); /-> i : ℕ;  a : i < pn 7;  b : ∀ (r : ℕ), rL r i ≤ rf r ‖x - y‖ -/ exact ((F.2.1 i a).2.1 r hr).trans (b r)
def Rf (x : Space) : ℝ := ∑ t ∈ range (lln 7), gc (lof 7 + t) * exp (-rb t * ‖x‖ ^ 2)
lemma radR (F : Ra.Facts) {x : Space} (hx : x ≠ 0) : 0.0001 ≤ Rf x ∧ (Rf x)⁻¹ + softCoulomb (1 / √(se + se)) ‖x‖ ≤ 1 / ‖x‖ + pr 6 := by
  obtain ⟨i, a, b⟩ := rad F (norm_pos_iff.2 hx)
  --> i : ℕ;  a : i < pn 7;  b : ∀ (r : ℕ), rL r i ≤ rf r ‖x‖
  obtain ⟨-, -, c, d⟩ := F.2.1 i a
  --> c : 1e-4 ≤ rL 11 i + gc (lof 7);  d : 1 / (rL 11 i + gc (lof 7)) ≤ rL 12 i + pr 6
  have e : rL 11 i + gc (lof 7) ≤ Rf x := by
    obtain ⟨n, hn⟩ := Nat.exists_eq_add_one_of_ne_zero F.2.2.2.1.ne'
    --> n : ℕ;  hn : lln 7 = n + 1
    simpa [rf, ry, rz, rj, rl, rc, ra, Rf, hn, sum_range_succ', rb] using b 11
  have f := b 12; simp [rf, ry, rz, rj, rq, rm, rc] at f
  --> f : rL 12 i + softCoulomb (√(se + se))⁻¹ ‖x‖ ≤ ‖x‖⁻¹
  have := inv_anti₀ (by linarith) e
  --> this : (Rf x)⁻¹ ≤ (rL 11 i + gc (lof 7))⁻¹
  simp only [one_div] at *; /-> d : (rL 11 i + gc (lof 7))⁻¹ ≤ rL 12 i + pr 6  ⊢ 1e-4 ≤ Rf x ∧ (Rf x)⁻¹ + softCoulomb (√(se + se))⁻¹ ‖x‖ ≤ ‖x‖⁻¹ + pr 6 -/ constructor <;> linarith
def NX (a : ℕ) : Space := pt (nX a)
lemma V_tag (l) (h : ∀ j < lln l, gtag (lof l + j) < 5) (x) : ∑ a ∈ range 5, ∑ j ∈ range (lln l), (if gtag (lof l + j) = a then -gc (lof l + j) else 0) * exp (-ga (lof l + j) * ‖x - NX a‖ ^ 2) = -V l x := by
  rw [sum_comm, V, L, lc, ← sum_neg_distrib]; refine sum_congr rfl fun j hj => ?_
  --> j : ℕ;  hj : j ∈ range (lln l)
  --> ⊢ ∑ x_1 ∈ range 5, (if gtag (lof l + j) = x_1 then -gc (lof l + j) else 0) * rexp (-ga (lof l + j) * ‖x - NX x_1‖ ^ 2) = -(gc (lof l + j) * g (lof l + j) x)
  have a := h j (mem_range.1 hj)
  --> a : gtag (lof l + j) < 5
  simp [a, g, G, NX, pt, gx, show gtag (lof l + j) < 6 by omega]
def Hp (s : ℝ) (x : Space) : ℝ := ∑ a ∈ range 5, ∑ j ∈ range 3, hq a j * softCoulomb (1 / √(s + hv a j)) ‖x - NX a‖
def Vn (x : Space) : ℝ := ∑ a ∈ range 5, nZ a / ‖x - NX a‖
lemma radV (F : Ra.Facts) {x} (hx : ∀ a, x ≠ NX a) : ∑ a ∈ range 5, rB a ≤ ∑ a ∈ range 5, yH / ‖x - NX a‖ ^ 2 + -Vn x + Hp se x + -V 1 x := by
  rw [← V_tag 1 F.2.2.1.1, Vn, Hp, ← sum_neg_distrib]; simp only [← sum_add_distrib (s := range 5)]
  --> ⊢ ∑ a ∈ range 5, rB a ≤ ∑ x_1 ∈ range 5, (yH / ‖x - NX x_1‖ ^ 2 + -(nZ x_1 / ‖x - NX x_1‖) + ∑ j ∈ range 3, hq x_1 j * softCoulomb (1 / √(se + hv x_1 j)) ‖x - NX x_1‖ + ∑ j ∈ range (lln 1), (if gtag (lof 1 + j) = x_1 then -gc (lof 1 + j) else 0) * rexp (-ga (lof 1 + j) * ‖x - NX x_1‖ ^ 2))
  refine sum_le_sum fun a h => ?_; rw [mem_range] at h
  --> a : ℕ;  h : a < 5
  --> ⊢ rB a ≤ yH / ‖x - NX a‖ ^ 2 + -(nZ a / ‖x - NX a‖) + ∑ j ∈ range 3, hq a j * softCoulomb (1 / √(se + hv a j)) ‖x - NX a‖ + ∑ j ∈ range (lln 1), (if gtag (lof 1 + j) = a then -gc (lof 1 + j) else 0) * rexp (-ga (lof 1 + j) * ‖x - NX a‖ ^ 2)
  simpa [rf, ry, rz, rj, rq, rm, rl, rc, ra, h, show a < 10 by omega, show a ≠ 11 by omega, Nat.mod_eq_of_lt h, neg_div] using radB F (hx a) a (by omega)
lemma radT (F : Ra.Facts) {x} (hx : ∀ a, x ≠ NX a) : ∑ a ∈ range 5, rB (a + 5) ≤ Vn x + -Hp st x + -V 6 x := by
  rw [← V_tag 6 F.2.2.1.2.1, Vn, Hp, ← sum_neg_distrib]; simp only [← sum_add_distrib (s := range 5)]
  --> ⊢ ∑ a ∈ range 5, rB (a + 5) ≤ ∑ x_1 ∈ range 5, (nZ x_1 / ‖x - NX x_1‖ + -∑ j ∈ range 3, hq x_1 j * softCoulomb (1 / √(st + hv x_1 j)) ‖x - NX x_1‖ + ∑ j ∈ range (lln 6), (if gtag (lof 6 + j) = x_1 then -gc (lof 6 + j) else 0) * rexp (-ga (lof 6 + j) * ‖x - NX x_1‖ ^ 2))
  refine sum_le_sum fun a h => ?_; rw [mem_range] at h
  --> a : ℕ;  h : a < 5
  --> ⊢ rB (a + 5) ≤ nZ a / ‖x - NX a‖ + -∑ j ∈ range 3, hq a j * softCoulomb (1 / √(st + hv a j)) ‖x - NX a‖ + ∑ j ∈ range (lln 6), (if gtag (lof 6 + j) = a then -gc (lof 6 + j) else 0) * rexp (-ga (lof 6 + j) * ‖x - NX a‖ ^ 2)
  simpa [rf, ry, rz, rj, rq, rm, rl, rc, ra, h.ne, show a + 5 < 10 by omega, show a ≠ 6 by omega, Nat.mod_eq_of_lt h] using radB F (hx a) (a + 5) (by omega)
def WW (c : ℕ → ℝ) (R : Space) (x : Space) : ℝ := lc (lln 4) c (fun t => G (ga (lof 4 + t)) R) x
@[fun_prop] lemma tWW (c R) : Trial (WW c R) := tlc fun _ => tG (ga_pos _)
lemma radW (F : Ra.Facts) {x R} (hx : x ≠ R) : rB 10 ≤ yH / ‖x - R‖ ^ 2 + -1 / ‖x - R‖ + softCoulomb (1 / √(se + st)) ‖x - R‖ + WW wc R x := by
  simpa [rf, ry, rz, rj, rq, rm, rl, rc, ra, WW, lc, G] using radB F hx 10 (by omega)
end My
end
end

-- Module Bz
def Bz.Facts : Prop :=
  (Numerics.psd Numerics.«M2» fun «i» «j» : ℕ => ((Numerics.«RR» «i» «j») - ((0.000001 : ℝ) * (Numerics.«kd» «i» «j»)))) ∧
  (Numerics.psd Numerics.«M2» fun «i» «j» : ℕ => ((Numerics.«RR» «i» «j») - (if («j» ≤ «i») then ((∑ «k» ∈ Finset.range Numerics.«M2», ((Numerics.«RR» «i» «k») * (Numerics.«RY» «j» «k»))) * (if («j» < «i») then ((2 : ℝ)) else ((1 : ℝ)))) else (0 : ℝ)))) ∧
  (Numerics.psd ((2 : ℕ) * Numerics.«MM») fun «p» «q» : ℕ => ((Numerics.«kd» «p» «q») - ((Numerics.«kd» («p» % (2 : ℕ)) («q» % (2 : ℕ))) * (Numerics.«fS» («p» / (2 : ℕ)) («q» / (2 : ℕ)))))) ∧
  True
section
noncomputable section
open QM Finset Real Numerics
set_option maxHeartbeats 1000000
namespace My
def Φ (p : ℕ) (x : Space) : ℝ := L 9 (cf p) x
@[fun_prop] lemma tΦ (p) : Trial (Φ p) := tL _ _
lemma slow_e (t) : Slow fun x : Space => exp (-rb t * ‖x‖ ^ 2) := by
  rcases (rb_nn t).eq_or_lt with h | h
  --> h : 0 = rb t
  · simp [← h]; /-> ⊢ Slow fun x => 1 -/ fun_prop
  --> h : 0 < rb t
  · fun_prop (disch := positivity)
lemma slow_Rf : Slow Rf := Slow.sum _ fun t _ => by have := slow_e t; /-> this : Slow fun x => rexp (-rb t * ‖x‖ ^ 2)  ⊢ Slow fun x => gc (lof 7 + t) * rexp (-rb t * ‖x‖ ^ 2) -/ exact (Slow.const _).mul this
lemma II_R (a b P Q) (ha : 0 < a) (hb : 0 < b) : II Rf (G a P) (G b Q) = fr a b (‖P - Q‖ ^ 2) := by
  simp only [II, G_h]; rw [hermiteGauss_interaction ha hb slow_Rf.weight]
  --> ⊢ (-1) ^ (0 0 + 0 1 + 0 2) * √(π / (a + b)) ^ 3 * ∫ (x : Space), Rf (x - Q) * hermiteGauss (a * b / (a + b)) (0 + 0) (P - x) = fr a b (‖P - Q‖ ^ 2)
  have m : 0 < a * b / (a + b) := by positivity
  simp only [Rf, sum_mul, mul_assoc (gc _), fr, cpi]
  --> ⊢ … * ∫ (x : Space), ∑ x_1 ∈ range (lln 7), gc (lof 7 + x_1) * (rexp (-rb x_1 * ‖x - Q‖ ^ 2) * …) = cub (π / (a + b)) * ∑ t ∈ range (lln 7), gc (lof 7 + t) * fov (a * b / (a + b)) (rb t) (‖P - Q‖ ^ 2)
  rw [integral_finsetSum, cub_eq (by positivity)]
  --> ⊢ … * ∑ i ∈ range (lln 7), ∫ (a_1 : Space), gc (lof 7 + i) * (rexp (-rb i * ‖a_1 - Q‖ ^ 2) * hermiteGauss (a * b / (a + b)) (0 + 0) (P - a_1)) = √(π / (a + b)) ^ 3 * …
  · simp only [Pi.zero_apply, add_zero, pow_zero, one_mul]; congr 1; refine sum_congr rfl fun t _ => ?_
    --> t : ℕ;  x✝ : t ∈ range (lln 7)
    --> ⊢ ∫ (a_1 : Space), gc (lof 7 + t) * (rexp (-rb t * ‖a_1 - Q‖ ^ 2) * hermiteGauss (a * b / (a + b)) 0 (P - a_1)) = …
    have := rb_nn t
    --> this : 0 ≤ rb t
    rw [integral_const_mul, hermiteGauss_gaussian m this, h0]; simp only [fov, cpi]; /-> ⊢ gc (lof 7 + t) * (√(π / (a * b / (a + b) + rb t)) ^ 3 * rexp (-(a * b / (a + b) * rb t / (a * b / (a + b) + rb t)) * ‖P - Q‖ ^ 2)) = gc (lof 7 + t) * (cub (π / (a * b / (a + b) + rb t)) * rexp (-(a * b / (a + b) * rb t / (a * b / (a + b) + rb t)) * ‖P - Q‖ ^ 2)) -/ rw [cub_eq (by positivity)]
  --> ⊢ ∀ i ∈ range (lln 7), Integrable (fun x => gc (lof 7 + i) * (rexp (-rb i * ‖x - Q‖ ^ 2) * …)) volume
  · intro t _
    --> t : ℕ;  a✝ : t ∈ range (lln 7)
    --> ⊢ Integrable (fun x => gc (lof 7 + t) * (rexp (-rb t * ‖x - Q‖ ^ 2) * …)) volume
    have : Slow fun x : Space => exp (-rb t * ‖x - Q‖ ^ 2) := (slow_e t).comp (by fun_prop)
    exact ((Rapid.slow_mul (hg := this) (by fun_prop (disch := positivity))).integrable).const_mul _
def P2 (i : ℕ) (y : Config 2) : ℝ := Φ (i / MM) (y 0) * Φ (i % MM) (y 1)
@[fun_prop] lemma tP2 (i) : Trial (P2 i) := by have := tΦ (i / MM); have := tΦ (i % MM); unfold P2; /-> this✝ : Trial (Φ (i / MM));  this : Trial (Φ (i % MM))  ⊢ Trial fun y => Φ (i / MM) (y 0) * Φ (i % MM) (y 1) -/ fun_prop
lemma slow_R2 : Slow fun y : Config 2 => Rf (y 0 - y 1) := slow_Rf.comp (by fun_prop)
lemma RR_eq (F : Ga.Facts) (i j) : RR i j = ∫ y : Config 2, Rf (y 0 - y 1) * (P2 i y * P2 j y) := by
  have h := four F slow_Rf.weight fr (fun a b d => by simp only [fr, add_comm a, mul_comm a]) II_R 1 (by omega) cf (i / MM) (j / MM) (i % MM) (j % MM)
  rw [(integral_two_particles (Rapid.slow_mul (hg := slow_R2) (by fun_prop)).integrable).1]
  --> ⊢ RR i j = ∫ (y : Space) (z : Space), Rf (![y, z] 0 - ![y, z] 1) * (P2 i ![y, z] * P2 j ![y, z])
  refine Eq.trans ?_ (h.symm.trans ?_)
  --> ⊢ RR i j = ∑ i_1 ∈ range (lln (1 + 8)), cf (i / MM) i_1 * ∑ j_1 ∈ range (lln (1 + 8)), cf (j / MM) j_1 * ∑ k ∈ range (lln (1 + 8)), cf (min (i % MM) (j % MM)) k * ∑ l ∈ range (lln (1 + 8)), cf (max (i % MM) (j % MM)) l * PG fr (lof (1 + 8)) (max (pid i_1 j_1) (pid k l)) (min (pid i_1 j_1) (pid k l))
  · simp only [RR, FR4, FR3, FR2, FR1, FR0, min_le_max, if_true, PG, pt_d]; rfl
  --> ⊢ (II Rf (fun x => L (1 + 8) (cf (i / MM)) x * L (1 + 8) (cf (j / MM)) x) fun x => L (1 + 8) (cf (i % MM)) x * L (1 + 8) (cf (j % MM)) x) = …
  · unfold II; congr 1; ext x; congr 1; ext y; simp [P2, Φ]; /-> x y : Space  ⊢ L 9 (cf (i / MM)) x * L 9 (cf (j / MM)) x * (L 9 (cf (i % MM)) y * L 9 (cf (j % MM)) y) * Rf (x - y) = Rf (x - y) * (L 9 (cf (i / MM)) x * L 9 (cf (i % MM)) y * (L 9 (cf (j / MM)) x * L 9 (cf (j % MM)) y)) -/ ring
lemma surj {n} {A : ℕ → ℕ → ℝ} (h : psd n fun i j => A i j - 0.000001 * kd i j) (d : ℕ → ℝ) : ∃ c : ℕ → ℝ, ∀ i < n, ∑ j ∈ range n, c j * A i j = d i := by
  let ex (v : Fin n → ℝ) (i : ℕ) : ℝ := if h : i < n then v ⟨i, h⟩ else 0
  let f := Matrix.mulVecLin (Matrix.of fun i j : Fin n => A i j)
  have e (v) (i : Fin n) : ∑ j ∈ range n, ex v j * A i j = f v i := by simp [sum_range, ex, f, Matrix.mulVec, dotProduct, mul_comm]
  have : Function.Injective f := (injective_iff_map_eq_zero f).2 fun v hv => by
    --> v : Fin n → ℝ;  hv : f v = 0  ⊢ v = 0
    have a := quad_nonneg h (ex v)
    --> a : 0 ≤ quad n (fun i j => A i j - 1e-6 * kd i j) (ex v)
    rw [quad_sub, quad_kd (fun _ => _), quad_eq, sum_range] at a; simp only [e, hv] at a
    --> a : 0 ≤ ∑ x, ex v ↑x * 0 x - ∑ i ∈ range n, 1e-6 * ex v i ^ 2
    simp [← mul_sum, sum_range, ex] at a
    --> a : 1e-6 * ∑ i, v i ^ 2 ≤ 0
    ext i; have := single_le_sum (f := fun i => v i ^ 2) (fun _ _ => sq_nonneg _) (mem_univ i)
    --> i : Fin n;  this : v i ^ 2 ≤ ∑ x, v x ^ 2  ⊢ v i = 0 i
    exact (sq_nonpos_iff _).1 (by linarith)
  obtain ⟨v, hv⟩ := LinearMap.injective_iff_surjective.1 this fun i => d i
  --> v : Fin n → ℝ;  hv : f v = fun i => d ↑i
  exact ⟨ex v, fun i hi => (e v ⟨i, hi⟩).trans (congrFun hv _)⟩
lemma quad_tri {n} (A : ℕ → ℕ → ℝ) (h : ∀ i j, A i j = A j i) (c) : quad n (fun i j => if j ≤ i then A i j * (if j < i then 2 else 1) else 0) c = quad n A c := by
  set B := fun i j => if j ≤ i then A i j * (if j < i then 2 else 1) else 0
  --> ⊢ quad n B c = quad n A c
  have : quad n (fun i j => B i j + B j i) c = quad n (fun i j => A i j + A i j) c := quad_congr (fun i _ j _ => by
    --> i : ℕ;  x✝¹ : i < n;  j : ℕ;  x✝ : j < n  ⊢ B i j + B j i = A i j + A i j
    simp only [B, h j i]; split_ifs <;> first | omega | ring) c
  rw [quad_add, quad_add, quad_transpose (A := B)] at this; /-> this : quad n B c + quad n B c = quad n A c + quad n A c -/ linarith
def WB (x : Space) : ℝ := (max (Rf x) 0.0001)⁻¹
lemma WB_pos (x) : 0 < WB x := inv_pos.2 (lt_max_of_lt_right (by norm_num))
lemma slow_WB : Slow WB := Slow.of_bounded (C := 0.0001⁻¹) (by unfold WB Rf; fun_prop) fun x => by
  --> ⊢ |WB x| ≤ 1e-4⁻¹
  rw [abs_of_pos (WB_pos x)]; /-> ⊢ WB x ≤ 1e-4⁻¹ -/ exact inv_anti₀ (by norm_num) (le_max_right _ _)
lemma slow_W2 {N} (i j : Fin N) : Slow fun y : Config N => WB (y i - y j) := slow_WB.comp (by fun_prop)
lemma sw_sp {i} (h : i < M2) : sw i / MM = i % MM ∧ sw i % MM = i / MM ∧ sw (sw i) = i ∧ sw i < M2 := by
  have a : i / MM < MM := Nat.div_lt_of_lt_mul h
  have p : 0 < MM := Nat.zero_lt_of_lt a
  have b := Nat.mod_lt i p
  --> b : i % MM < MM
  obtain ⟨c, d⟩ : sw i / MM = i % MM ∧ sw i % MM = i / MM := (Nat.div_mod_unique p).2 ⟨by unfold sw; ring, a⟩
  exact ⟨c, d, by rw [sw, c, d, Nat.div_add_mod'], (Nat.div_lt_iff_lt_mul p).1 (c ▸ b)⟩
lemma RY_eq (F : Ga.Facts) {i j} (hj : j < M2) (hi : i < M2) : RY j i = ∑ k ∈ range M2, RR j k * XX i k := by
  unfold RY; split_ifs with h; /-> h : i ≤ sw i  ⊢ RX i j = ∑ k ∈ range M2, RR j k * XX i k -/ exact if_pos h
  --> h : ¬i ≤ sw i  ⊢ RX (sw i) (sw j) = ∑ k ∈ range M2, RR j k * XX i k
  rw [RX, if_pos (by rw [(sw_sp hi).2.2.1]; omega)]; symm
  --> ⊢ ∑ k ∈ range M2, RR j k * XX i k = ∑ k ∈ range M2, RR (sw j) k * XX (sw i) k
  have m (k) (h : k ∈ range M2) := sw_sp (mem_range.1 h)
  --> m : ∀ k ∈ range M2, sw k / MM = k % MM ∧ sw k % MM = k / MM ∧ sw (sw k) = k ∧ sw k < M2
  refine sum_nbij' sw sw (fun k h => mem_range.2 (m k h).2.2.2) (fun k h => mem_range.2 (m k h).2.2.2) (fun k h => (m k h).2.2.1) (fun k h => (m k h).2.2.1) fun k hk => ?_
  --> k : ℕ;  hk : k ∈ range M2  ⊢ RR j k * XX i k = RR (sw j) (sw k) * XX (sw i) (sw k)
  congr 1
  --> ⊢ RR j k = RR (sw j) (sw k)
  · have t (i j) := integral_two_particles (u := fun y => Rf (y 0 - y 1) * (P2 i y * P2 j y)) (Rapid.slow_mul (hg := slow_R2) (by fun_prop)).integrable
    --> t : ∀ (i j : ℕ), ∫ (x : Config 2), Rf (x 0 - x 1) * (P2 i x * P2 j x) = ∫ (y : Space) (z : Space), Rf (![y, z] 0 - ![y, z] 1) * (P2 i ![y, z] * P2 j ![y, z]) ∧ ∫ (x : Config 2), Rf (x 0 - x 1) * (P2 i x * P2 j x) = ∫ (z : Space) (y : Space), Rf (![y, z] 0 - ![y, z] 1) * (P2 i ![y, z] * P2 j ![y, z])
    rw [RR_eq F, RR_eq F, (t j k).1, (t _ _).2]; congr 1; ext x; congr 1; ext y
    --> x y : Space
    --> ⊢ Rf (![x, y] 0 - ![x, y] 1) * (P2 j ![x, y] * P2 k ![x, y]) = Rf (![y, x] 0 - ![y, x] 1) * (P2 (sw j) ![y, x] * P2 (sw k) ![y, x])
    simp only [P2, (sw_sp hj).1, (sw_sp hj).2.1, (m k hk).1, (m k hk).2.1, Matrix.cons_val_zero, Matrix.cons_val_one, Rf, norm_sub_rev y]; /-> ⊢ (∑ t ∈ range (lln 7), gc (lof 7 + t) * rexp (-rb t * ‖x - y‖ ^ 2)) * (Φ (j / MM) x * Φ (j % MM) y * (Φ (k / MM) x * Φ (k % MM) y)) = (∑ x_1 ∈ range (lln 7), gc (lof 7 + x_1) * rexp (-rb x_1 * ‖x - y‖ ^ 2)) * (Φ (j % MM) y * Φ (j / MM) x * (Φ (k % MM) y * Φ (k / MM) x)) -/ ring
  --> ⊢ XX i k = XX (sw i) (sw k)
  · simp only [XX, X4, (sw_sp hi).1, (sw_sp hi).2.1, (m k hk).1, (m k hk).2.1]; /-> ⊢ (CC (i / MM) (i % MM) (k / MM) (k % MM) + CC (i % MM) (i / MM) (k % MM) (k / MM) + CC (k / MM) (k % MM) (i / MM) (i % MM) + CC (k % MM) (k / MM) (i % MM) (i / MM)) / 2 = (CC (i % MM) (i / MM) (k % MM) (k / MM) + CC (i / MM) (i % MM) (k / MM) (k % MM) + CC (k % MM) (k / MM) (i % MM) (i / MM) + CC (k / MM) (k % MM) (i / MM) (i % MM)) / 2 -/ ring
def RY' (j i : ℕ) : ℝ := ∑ k ∈ range M2, RR j k * XX i k
lemma baz (F : Ga.Facts) (R : Ra.Facts) (B : Bz.Facts) {u : Config 2 → ℝ} (hu : Test u) :
    quad M2 XX (fun i => ∫ y, P2 i y * u y) ≤ ∫ y, WB (y 0 - y 1) * u y ^ 2 := by
  obtain ⟨c, hc⟩ := surj B.1 fun i => ∫ y, P2 i y * u y
  --> c : ℕ → ℝ;  hc : ∀ i < M2, ∑ j ∈ range M2, c j * RR i j = ∫ (y : Config 2), P2 i y * u y
  have ae (i j) : (fun y : Config 2 => Rf (y 0 - y 1) * (P2 i y * P2 j y)) =ᵐ[volume] fun y => (WB (y 0 - y 1))⁻¹ * (P2 i y * P2 j y) :=
    ae_distinct.mono fun y h => by simp only [WB, inv_inv, max_eq_left (radR R (sub_ne_zero.2 (h 0 1 (by decide)))).1]
  have b := bazley (n := M2) (g := P2) (f := u) (W := fun y => WB (y 0 - y 1)) (.of_forall fun _ => WB_pos _)
    (Rapid.slow_mul (hg := (slow_W2 0 1)) (by fun_prop)).integrable (fun _ _ => by fun_prop) (fun i _ j _ => (Rapid.slow_mul (hg := slow_R2) (by fun_prop)).integrable.congr (ae i j)) c
  --> b : (2 * ∑ i ∈ range M2, c i * ∫ (x : Config 2), P2 i x * u x) - quad M2 (fun i j => ∫ (x : Config 2), (WB (x 0 - x 1))⁻¹ * (P2 i x * P2 j x)) c ≤ ∫ (x : Config 2), WB (x 0 - x 1) * u x ^ 2
  simp only [← integral_congr_ae (ae _ _), ← RR_eq F] at b
  --> b : … - quad M2 (fun i j => RR i j) c ≤ …
  have rs (i j) : RR i j = RR j i := by simp only [RR_eq F, mul_comm (P2 i _)]
  have xs (i j) : XX i j = XX j i := by simp only [XX, X4]; /-> ⊢ (CC (i / MM) (i % MM) (j / MM) (j % MM) + CC (i % MM) (i / MM) (j % MM) (j / MM) + CC (j / MM) (j % MM) (i / MM) (i % MM) + CC (j % MM) (j / MM) (i % MM) (i / MM)) / 2 = (CC (j / MM) (j % MM) (i / MM) (i % MM) + CC (j % MM) (j / MM) (i % MM) (i / MM) + CC (i / MM) (i % MM) (j / MM) (j % MM) + CC (i % MM) (i / MM) (j % MM) (j / MM)) / 2 -/ ring
  have e : quad M2 RR c = ∑ i ∈ range M2, c i * ∫ y, P2 i y * u y := by
    rw [quad_eq]; /-> ⊢ ∑ i ∈ range M2, c i * ∑ j ∈ range M2, c j * RR i j = ∑ i ∈ range M2, c i * ∫ (y : Config 2), P2 i y * u y -/ exact sum_congr rfl fun i hi => by rw [hc i (mem_range.1 hi)]
  have hc' (i) (hi : i ∈ range M2) : ∑ j ∈ range M2, c j * RR j i = ∫ y, P2 i y * u y := by simp only [rs _ i]; /-> ⊢ ∑ x ∈ range M2, c x * RR i x = ∫ (y : Config 2), P2 i y * u y -/ exact hc i (mem_range.1 hi)
  have p := quad_nonneg (psd_congr (B := fun i j => RR i j - if j ≤ i then (∑ k ∈ range M2, RR i k * RY' j k) * (if j < i then 2 else 1) else 0) B.2.1 fun i _ j hj => by
    --> i : ℕ;  x✝ : i < M2;  j : ℕ;  hj : j < M2
    --> ⊢ (RR i j - if j ≤ i then (∑ k ∈ range M2, RR i k * RY j k) * if j < i then 2 else 1 else 0) = RR i j - if j ≤ i then (∑ k ∈ range M2, RR i k * RY' j k) * if j < i then 2 else 1 else 0
    rw [sum_congr rfl fun k hk => congrArg (RR i k * ·) (RY_eq F hj (mem_range.1 hk))]; simp [RY']) c
  --> p : 0 ≤ quad M2 (fun i j => RR i j - if j ≤ i then (∑ k ∈ range M2, RR i k * RY' j k) * if j < i then 2 else 1 else 0) c
  rw [quad_sub, quad_tri, quad_gram] at p
  --> p : 0 ≤ quad M2 RR c - ∑ k ∈ range M2, (∑ i ∈ range M2, c i * RR i k) * ∑ i ∈ range M2, c i * RY' i k
  · have : quad M2 XX (fun i => ∫ y, P2 i y * u y) = ∑ k ∈ range M2, (∑ i ∈ range M2, c i * RR i k) * ∑ i ∈ range M2, c i * RY' i k := by
      rw [quad_eq]; refine sum_congr rfl fun k hk => ?_
      --> k : ℕ;  hk : k ∈ range M2
      --> ⊢ (∫ (y : Config 2), P2 k y * u y) * ∑ j ∈ range M2, (∫ (y : Config 2), P2 j y * u y) * XX k j = …
      rw [hc' k hk]; congr 1; simp only [RY', mul_sum]; rw [sum_comm]
      --> ⊢ … = ∑ y ∈ range M2, ∑ x ∈ range M2, c x * (RR x y * XX k y)
      exact sum_congr rfl fun l hl => by rw [← hc' l hl, sum_mul]; /-> l : ℕ;  hl : l ∈ range M2  ⊢ ∑ i ∈ range M2, c i * RR i l * XX k l = ∑ x ∈ range M2, c x * (RR x l * XX k l) -/ simp only [mul_assoc]
    linarith
  --> p : 0 ≤ quad M2 RR c - quad M2 (fun i j => …) c
  --> ⊢ ∀ (i j : ℕ), ∑ k ∈ range M2, RR i k * RY' j k = ∑ k ∈ range M2, RR j k * RY' i k
  · intro i j; simp only [RY', mul_sum]; rw [sum_comm]; /-> i j : ℕ  ⊢ ∑ y ∈ range M2, ∑ x ∈ range M2, RR i x * (RR j y * XX x y) = ∑ k ∈ range M2, ∑ i_1 ∈ range M2, RR j k * (RR i i_1 * XX k i_1) -/ exact sum_congr rfl fun k _ => sum_congr rfl fun l _ => by rw [xs]; /-> k : ℕ;  x✝¹ : k ∈ range M2;  l : ℕ;  x✝ : l ∈ range M2  ⊢ RR i l * (RR j k * XX k l) = RR j k * (RR i l * XX k l) -/ ring
lemma two (F : Ga.Facts) (R : Ra.Facts) (B : Bz.Facts) {ψ : Config 20 → ℝ} (hψ : Test ψ) (hP : Pauli 10 ψ) (h1 : ∫ x, ψ x ^ 2 = 1) :
    0 ≤ cS + ∑ i, ∑ a ∈ range MM, ∑ b ∈ range MM, hS a b * rdm₁ ψ i (Φ a) (Φ b) + ∑ i, ∑ j ∈ Iio i, ∫ x, WB (x i - x j) * ψ x ^ 2 := by
  obtain ⟨m, m1, m2⟩ := exists_spinOrbitals (n := 2 * MM) (f := fun p => Φ (p / 2)) (· % 2) (by norm_num) hP hψ.rapid h1 (fun _ _ => (tΦ _).rapid)
    (psd_congr B.2.2.1 fun p _ q _ => by rw [← ip]; unfold Φ; rw [ip_LL]; /-> p : ℕ;  x✝¹ : p < 2 * MM;  q : ℕ;  x✝ : q < 2 * MM  ⊢ kd p q - kd (p % 2) (q % 2) * fS (p / 2) (q / 2) = SpinOrbitals.δ p q - SpinOrbitals.δ (p % 2) (q % 2) * ∑ i ∈ range (lln 9), cf (p / 2) i * ∑ j ∈ range (lln 9), cf (q / 2) j * gov (lof 9 + i) (lof 9 + j) -/ rfl)
  --> m : SpinOrbitals (fun x => x % 2) (spinCount 20 10)
  --> m1 : ∀ p < 2 * MM, ∀ q < 2 * MM, p % 2 = q % 2 → m.γ p q = spinRdm₁ 10 ψ (p % 2) (Φ (p / 2)) (Φ (q / 2))
  --> m2 : ∀ p < 2 * MM, ∀ q < 2 * MM, ∀ r < 2 * MM, ∀ s < 2 * MM, p % 2 = r % 2 → q % 2 = s % 2 → m.Γ p q r s = spinRdm₂ 10 ψ (p % 2) (q % 2) (Φ (p / 2)) (Φ (q / 2)) (Φ (r / 2)) (Φ (s / 2))
  have dv (p s : ℕ) (h : s < 2) : (2 * p + s) / 2 = p ∧ (2 * p + s) % 2 = s := by omega
  have e1 : ∑ a ∈ range MM, ∑ b ∈ range MM, hS a b * g1 m a b = ∑ i, ∑ a ∈ range MM, ∑ b ∈ range MM, hS a b * rdm₁ ψ i (Φ a) (Φ b) := by
    rw [sum_comm (s := univ)]; refine sum_congr rfl fun a ha => ?_
    --> a : ℕ;  ha : a ∈ range MM
    --> ⊢ ∑ b ∈ range MM, hS a b * g1 m a b = ∑ x, ∑ b ∈ range MM, hS a b * rdm₁ ψ x (Φ a) (Φ b)
    rw [sum_comm]; refine sum_congr rfl fun b hb => ?_
    --> b : ℕ;  hb : b ∈ range MM  ⊢ hS a b * g1 m a b = ∑ x, hS a b * rdm₁ ψ x (Φ a) (Φ b)
    rw [← mul_sum, sum_by_spin 10, g1]; congr 1; refine sum_congr rfl fun s hs => ?_
    --> s : ℕ;  hs : s ∈ range 2
    --> ⊢ m.γ (2 * a + s) (2 * b + s) = ∑ i with spin 10 i = s, rdm₁ ψ i (Φ a) (Φ b)
    rw [mem_range] at *; rw [m1 _ (by omega) _ (by omega) (by omega)]; simp only [dv _ _ hs]; /-> ha : a < MM;  hb : b < MM;  hs : s < 2  ⊢ spinRdm₁ 10 ψ s (Φ a) (Φ b) = ∑ i with spin 10 i = s, rdm₁ ψ i (Φ a) (Φ b) -/ rfl
  have e2 : (S4 fun p q r t => X4 p q r t * g2 m p q r t) = S4 fun p q r t => ∑ s ∈ range 2, ∑ z ∈ range 2, X4 p q r t * spinRdm₂ 10 ψ s z (Φ p) (Φ q) (Φ r) (Φ t) := by
    refine sum_congr rfl fun p hp => sum_congr rfl fun q hq => sum_congr rfl fun r hr => sum_congr rfl fun t ht => ?_
    --> p : ℕ;  hp : p ∈ range MM;  q : ℕ;  hq : q ∈ range MM;  r : ℕ;  hr : r ∈ range MM;  t : ℕ
    --> ht : t ∈ range MM  ⊢ (fun p q r t => X4 p q r t * g2 m p q r t) p q r t = (fun p q r t => …) p q r t
    simp only [g2, mul_sum]; refine sum_congr rfl fun s hs => sum_congr rfl fun z hz => ?_
    --> s : ℕ;  hs : s ∈ range 2;  z : ℕ;  hz : z ∈ range 2
    --> ⊢ X4 p q r t * m.Γ (2 * p + s) (2 * q + z) (2 * r + s) (2 * t + z) = …
    rw [mem_range] at *; rw [m2 _ (by omega) _ (by omega) _ (by omega) _ (by omega) (by omega) (by omega)]; /-> hp : p < MM;  hq : q < MM;  hr : r < MM;  ht : t < MM;  hs : s < 2;  hz : z < 2  ⊢ X4 p q r t * spinRdm₂ 10 ψ ((2 * p + s) % 2) ((2 * q + z) % 2) (Φ ((2 * p + s) / 2)) (Φ ((2 * q + z) / 2)) (Φ ((2 * r + s) / 2)) (Φ ((2 * t + z) / 2)) = … -/ simp only [dv _ _ hs, dv _ _ hz]
  have l (s z) : (S4 fun p q r t => X4 p q r t * spinRdm₂ 10 ψ s z (Φ p) (Φ q) (Φ r) (Φ t)) ≤ ∑ i with spin 10 i = s, ∑ j with spin 10 j = z ∧ j ≠ i, ∫ x, WB (x i - x j) * ψ x ^ 2 := by
    rw [S4_flat]
    --> ⊢ ∑ i ∈ range M2, ∑ j ∈ range M2, X4 (i / MM) (i % MM) (j / MM) (j % MM) * spinRdm₂ 10 ψ s z (Φ (i / MM)) (Φ (i % MM)) (Φ (j / MM)) (Φ (j % MM)) ≤ …
    exact lift_pairs (M := XX) (f := fun i => Φ (i / MM)) (g := fun i => Φ (i % MM)) s z hP hψ (slow_W2 0 1).weight (fun _ _ => ⟨(tΦ _).rapid, (tΦ _).rapid⟩)
      fun u hu _ => le_trans (le_of_eq (sum_congr rfl fun _ _ => sum_congr rfl fun _ _ => by simp only [P2]; ring)) (baz F R B hu)
  have p := sum_pairs_by_spin 10 fun i j : Fin 20 => ∫ x, WB (x i - x j) * ψ x ^ 2
  --> p : ∑ i, ∑ j < i, ((∫ (x : Config 20), WB (x i - x j) * ψ x ^ 2) + ∫ (x : Config 20), WB (x j - x i) * ψ x ^ 2) = ∑ s ∈ range 2, ∑ t ∈ range 2, ∑ i with spin 10 i = s, ∑ j with spin 10 j = t ∧ j ≠ i, ∫ (x : Config 20), WB (x i - x j) * ψ x ^ 2
  have q (i j : Fin 20) : (∫ x, WB (x i - x j) * ψ x ^ 2) + ∫ x, WB (x j - x i) * ψ x ^ 2 = 2 * ∫ x, WB (x i - x j) * ψ x ^ 2 := by
    simp only [WB, Rf, norm_sub_rev, two_mul]
  simp only [q, ← mul_sum] at p
  --> p : 2 * ∑ i, ∑ i_1 < i, ∫ (x : Config 20), WB (x i - x i_1) * ψ x ^ 2 = …
  simp only [sum_range_succ, sum_range_zero, zero_add, S4_add] at p e2
  --> p : … = ((∑ i with spin 10 i = 0, ∑ j with spin 10 j = 0 ∧ j ≠ i, …) + ∑ i with spin 10 i = 0, ∑ j with spin 10 j = 1 ∧ j ≠ i, ∫ (x : Config 20), WB (x i - x j) * ψ x ^ 2) + ((∑ i with spin 10 i = 1, ∑ j with spin 10 j = 0 ∧ j ≠ i, ∫ (x : Config 20), WB (x i - x j) * ψ x ^ 2) + ∑ i with spin 10 i = 1, ∑ j with spin 10 j = 1 ∧ j ≠ i, ∫ (x : Config 20), WB (x i - x j) * ψ x ^ 2)
  --> e2 : … = ((S4 fun p q r t => X4 p q r t * spinRdm₂ 10 ψ 0 0 (Φ p) (Φ q) (Φ r) (Φ t)) + S4 fun p q r t => X4 p q r t * spinRdm₂ 10 ψ 0 1 (Φ p) (Φ q) (Φ r) (Φ t)) + ((S4 fun p q r t => X4 p q r t * spinRdm₂ 10 ψ 1 0 (Φ p) (Φ q) (Φ r) (Φ t)) + S4 fun p q r t => X4 p q r t * spinRdm₂ 10 ψ 1 1 (Φ p) (Φ q) (Φ r) (Φ t))
  linarith [sdp m, l 0 0, l 0 1, l 1 0, l 1 1]
end My
end
end

-- Module SB
def SB.Facts : Prop :=
  (((Numerics.«lof» (0 : ℕ)) = (0 : ℕ)) ∧ ((((Numerics.«lof» (9 : ℕ)) + (Numerics.«lln» (9 : ℕ))) ≤ Numerics.«nb») ∧ ((((Numerics.«lof» (10 : ℕ)) + (Numerics.«lln» (10 : ℕ))) ≤ Numerics.«nb») ∧ ((0 : ℝ) < (Numerics.«pr» (2 : ℕ)))))) ∧
  (Numerics.psd Numerics.«kk» fun «i» «j» … (the rest restates the numerics in Lean)
section
noncomputable section
open QM Finset Real Numerics
set_option maxHeartbeats 1000000
namespace My
variable {u v : Fn}
def Vg (j : ℕ) (x : Space) : ℝ := V 1 x * g j x
@[fun_prop] lemma tVg (j) : Trial (Vg j) := by unfold Vg; /-> ⊢ Trial fun x => V 1 x * g j x -/ fun_prop
def ee (i : ℕ) : Fn := if i < nb then g i else if i < 2 * nb then tg (i - nb) else Vg (i - 2 * nb)
lemma tee (i) : Trial (ee i) := by unfold ee; split_ifs; /-> h✝ : i < nb  ⊢ Trial (g i) -/ exacts [t_g _, t_tg _, tVg _]
lemma Vg_eq (j) : Vg j = lc (lln 1) (fun a => vg j a 4) fun a => G (ga (lof 1 + a) + ga j) (pt (gp (lof 1 + a) j)) := by
  ext x; /-> x : Space  ⊢ Vg j x = lc (lln 1) (fun a => vg j a 4) (fun a => G (ga (lof 1 + a) + ga j) (pt (gp (lof 1 + a) j))) x -/ simp [Vg, V, L, lc, sum_mul, mul_assoc, g_mul, vg]
lemma eGV_eq (i j) : eGV i j = ip (g i) (Vg j) := by
  rw [Vg_eq, ip_lc' (fun _ => tG (ga2 _ _)) (t_g _)]; refine sum_congr rfl fun a _ => ?_
  --> a : ℕ;  x✝ : a ∈ range (lln 1)
  --> ⊢ vg j a 4 * fov (ga i) (vg j a 3) (dvg i j a) = vg j a 4 * ip (g i) (G (ga (lof 1 + a) + ga j) (pt (gp (lof 1 + a) j)))
  unfold g; rw [ip_GG (ga_pos _) (ga2 _ _), pt_d]; /-> ⊢ … = vg j a 4 * fov (ga i) (ga (lof 1 + a) + ga j) (sq3 (gx i 0 - gp (lof 1 + a) j 0) (gx i 1 - gp (lof 1 + a) j 1) (gx i 2 - gp (lof 1 + a) j 2)) -/ simp [dvg, vg]
lemma eTV_eq (i j) : eTV i j = ip (tg i) (Vg j) := by
  rw [Vg_eq, ip_lc' (fun _ => tG (ga2 _ _)) (t_tg _)]; refine sum_congr rfl fun a _ => ?_
  --> a : ℕ;  x✝ : a ∈ range (lln 1)
  --> ⊢ vg j a 4 * fkin (ga i) (vg j a 3) (dvg i j a) = vg j a 4 * ip (tg i) (G (ga (lof 1 + a) + ga j) (pt (gp (lof 1 + a) j)))
  unfold tg; rw [ip_TG (ga_pos _) (ga2 _ _), pt_d]; /-> ⊢ … = vg j a 4 * fkin (ga i) (ga (lof 1 + a) + ga j) (sq3 (gx i 0 - gp (lof 1 + a) j 0) (gx i 1 - gp (lof 1 + a) j 1) (gx i 2 - gp (lof 1 + a) j 2)) -/ simp [dvg, vg]
lemma ip4 (a b i j) : ip (fun x => g a x * g i x) (fun x => g b x * g j x) = gk a b * gk i j * ip (G (ga a + ga b) (pt (gp a b))) (G (ga i + ga j) (pt (gp i j))) := by
  simp only [ip, ← integral_const_mul]; congr 1; ext x; rw [mul_mul_mul_comm, g_mul, g_mul]; /-> x : Space  ⊢ gk a b * G (ga a + ga b) (pt (gp a b)) x * (gk i j * G (ga i + ga j) (pt (gp i j)) x) = gk a b * gk i j * (G (ga a + ga b) (pt (gp a b)) x * G (ga i + ga j) (pt (gp i j)) x) -/ ring
lemma eVV_eq (i j) : eVV i j = ip (Vg i) (Vg j) := by
  have e (j) : Vg j = lc (lln 1) (fun a => gc (lof 1 + a)) fun a x => g (lof 1 + a) x * g j x := by ext x; /-> x : Space  ⊢ Vg j x = lc (lln 1) (fun a => gc (lof 1 + a)) (fun a x => g (lof 1 + a) x * g j x) x -/ simp [Vg, V, L, lc, sum_mul, mul_assoc]
  rw [e, e, ip_q (fun _ => by fun_prop) (fun _ => by fun_prop), ← quad_tri _ (fun a b => by unfold ip; congr 1; ext x; /-> a b : ℕ;  x : Space  ⊢ (fun x => g (lof 1 + a) x * g i x) x * (fun x => g (lof 1 + b) x * g j x) x = (fun x => g (lof 1 + b) x * g i x) x * (fun x => g (lof 1 + a) x * g j x) x -/ ring)]
  --> ⊢ eVV i j = quad (lln 1) (fun i_1 j_1 => if j_1 ≤ i_1 then (ip (fun x => g (lof 1 + i_1) x * g i x) fun x => g (lof 1 + j_1) x * g j x) * if j_1 < i_1 then 2 else 1 else 0) fun a => gc (lof 1 + a)
  simp only [eVV, quad, mul_sum]; refine sum_congr rfl fun a _ => sum_congr rfl fun b _ => ?_
  --> a : ℕ;  x✝¹ : a ∈ range (lln 1);  b : ℕ;  x✝ : b ∈ range (lln 1)
  --> ⊢ (gk i j * if b ≤ a then vv a b 4 * fov (vv a b 3) (ga i + ga j) (sq3 (vv a b 0 - gp i j 0) (vv a b 1 - gp i j 1) (vv a b 2 - gp i j 2)) else 0) = (gc (lof 1 + a) * if b ≤ a then (ip (fun x => g (lof 1 + a) x * g i x) fun x => g (lof 1 + b) x * g j x) * if b < a then 2 else 1 else 0) * gc (lof 1 + b)
  rw [ip4, ip_GG (ga2 _ _) (ga2 _ _), pt_d]; simp [vv, wt]; split_ifs <;> ring
lemma EE_eq (i j) : EE i j = ip (ee i) (ee j) := by
  have this (i j) (h : i ≤ j) : E0 i j = ip (ee i) (ee j) := by
    unfold E0 ee; split_ifs <;> try omega
    --> h✝¹ : j < nb;  h✝ : i < nb  ⊢ gov i j = ip (g i) (g j)
    all_goals first | rw [gov_eq] | rw [gkin_eq, ip_comm] | rw [eGV_eq] | rw [eTV_eq] | rw [eVV_eq] | (rw [gd_eq]; exact (ip_TT (ga_pos _) (ga_pos _)).symm)
  unfold EE; split_ifs with h; exact this _ _ h; /-> h : ¬i ≤ j  ⊢ E0 j i = ip (ee i) (ee j) -/ rw [this _ _ (by omega), ip_comm]
lemma lc_emb {n m o} (c : ℕ → ℝ) {d : ℕ → ℝ} {f h : ℕ → Fn} (hn : o + m ≤ n) (hd : ∀ i, d i = if o ≤ i ∧ i < o + m then c (i - o) else 0) (hf : ∀ i < m, f (o + i) = h i) : lc n d f = lc m c h := by
  ext x; unfold lc
  --> x : Space  ⊢ ∑ i ∈ range n, d i * f i x = ∑ i ∈ range m, c i * h i x
  rw [← sum_subset (s₁ := Ico o (o + m)) (fun i h => by simp at *; omega) (fun i _ h => by rw [hd, if_neg (by simpa using h), zero_mul]), sum_Ico_eq_sum_range, Nat.add_sub_cancel_left]
  --> ⊢ ∑ k ∈ range m, d (o + k) * f (o + k) x = ∑ i ∈ range m, c i * h i x
  exact sum_congr rfl fun i hi => by rw [mem_range] at hi; /-> i : ℕ;  hi : i < m  ⊢ d (o + i) * f (o + i) x = c i * h i x -/ simp [hd, hi, hf i hi]
def φ (a : ℕ) (x : Space) : ℝ := L 10 (cp a) x
@[fun_prop] lemma tφ (a) : Trial (φ a) := tL _ _
def PP (u : Fn) (x : Space) : ℝ := lc (pn 2) (fun a => ip (φ a) u) φ x
def QQ (u : Fn) (x : Space) : ℝ := u x - PP u x
@[fun_prop] lemma tPP (u) : Trial (PP u) := tlc tφ
lemma tQQ (hu : Trial u) : Trial (QQ u) := hu.sub (tPP u)
def Ψ (j : ℕ) : Fn := lc n3 (bF j) ee
lemma tΨ (j) : Trial (Ψ j) := tlc tee
lemma sum_kd {n a} (h : a < n) (c : ℕ → ℝ) : ∑ i ∈ range n, c i * kd i a = c a := by simp [kd, h]
lemma quad_sel {n a b} (ha : a < n) (hb : b < n) (c) : quad n (fun i j => kd i a * kd j b) c = c a * c b := by
  have := quad_gram (n := n) (m := 1) (c := c) (fun i _ => kd i a) fun i _ => kd i b
  --> this : quad n (fun i j => ∑ k ∈ range 1, kd i a * kd j b) c = ∑ k ∈ range 1, (∑ i ∈ range n, c i * kd i a) * ∑ i ∈ range n, c i * kd i b
  simpa only [sum_range_one, sum_kd ha, sum_kd hb] using this
lemma ee0 {i} (h : i < nb) : ee i = g i := if_pos h
lemma ee1 {i} (h : i < nb) : ee (nb + i) = tg i := by rw [ee, if_neg (by omega), if_pos (by omega)]; /-> ⊢ tg (nb + i - nb) = tg i -/ simp
lemma ee2 (i) : ee (2 * nb + i) = Vg i := by rw [ee, if_neg (by omega), if_neg (by omega)]; /-> ⊢ Vg (2 * nb + i - 2 * nb) = Vg i -/ simp
lemma sendH (j) (hu : Trial u) : ip (lc n3 (bH j) ee) u = al 0 * T (lc nb (bP j) g) u + ip (lc nb (bP j) g) (fun x => V 1 x * u x) - e0 * ip (lc nb (bP j) g) u := by
  rw [ip_lc tee hu, T_lc t_g hu, ip_lc t_g hu, ip_lc t_g (by fun_prop), show n3 = 2 * nb + nb by unfold n3; ring, sum_range_add, show range (2 * nb) = range (nb + nb) by rw [two_mul], sum_range_add]
  --> ⊢ ∑ x ∈ range nb, bH j x * ip (ee x) u + ∑ x ∈ range nb, bH j (nb + x) * ip (ee (nb + x)) u + ∑ x ∈ range nb, bH j (2 * nb + x) * ip (ee (2 * nb + x)) u = (al 0 * ∑ i ∈ range nb, bP j i * T (g i) u + ∑ i ∈ range nb, bP j i * ip (g i) fun x => V 1 x * u x) - e0 * ∑ i ∈ range nb, bP j i * ip (g i) u
  simp only [mul_sum, ← sum_add_distrib, ← sum_sub_distrib]; refine sum_congr rfl fun i hi => ?_
  --> i : ℕ;  hi : i ∈ range nb
  --> ⊢ bH j i * ip (ee i) u + bH j (nb + i) * ip (ee (nb + i)) u + bH j (2 * nb + i) * ip (ee (2 * nb + i)) u = (al 0 * (bP j i * T (g i) u) + …) - e0 * (bP j i * ip (g i) u)
  rw [mem_range] at hi
  --> hi : i < nb
  have : ip (Vg i) u = ip (g i) fun x => V 1 x * u x := by unfold ip Vg; congr 1; ext x; /-> x : Space  ⊢ V 1 x * g i x * u x = g i x * (fun x => V 1 x * u x) x -/ ring
  rw [ee0 hi, ee1 hi, ee2, T_g _ hu, this]
  --> ⊢ (bH j i * ip (g i) u + bH j (nb + i) * ip (tg i) u + bH j (2 * nb + i) * ip (g i) fun x => V 1 x * u x) = (al 0 * (bP j i * ip (tg i) u) + …) - e0 * (bP j i * ip (g i) u)
  simp [bH, hi, show nb + i < 2 * nb by omega, show ¬ 2 * nb + i < nb by omega]; /-> ⊢ (-(e0 * bP j i * ip (g i) u) + al 0 * bP j i * ip (tg i) u + …) = (al 0 * (bP j i * ip (tg i) u) + bP j i * ip (g i) fun x => V 1 x * u x) - e0 * (bP j i * ip (g i) u) -/ ring
lemma stepB0 (S : Sc.Facts) (A : SA.Facts) (F : SB.Facts) (hu : Trial u) :
    quad kk Hm (fun j => ip (Ψ j) u) ≤ al 0 * T u u + pv (V 1) u - e0 * ip u u := by
  obtain ⟨f0, -, -, dp⟩ := F.1
  --> f0 : lof 0 = 0;  dp : 0 < pr 2
  set c := fun j => ip (Ψ j) u
  --> ⊢ quad kk Hm c ≤ al 0 * T u u + pv (V 1) u - e0 * ip u u
  let P := fun j => lc nb (bP j) g
  let H := fun j => lc n3 (bH j) ee
  let R := fun j => lc n3 (bR j) ee
  have tP (j) : Trial (P j) := tlc t_g
  have tH (j) : Trial (H j) := tlc tee
  have tR (j) : Trial (R j) := tlc tee
  have eP (d j) : ∑ k ∈ range n3, d k * EP j k = ip (lc n3 d ee) (P j) := by
    rw [ip_ll tee t_g]; refine sum_congr rfl fun _ _ => ?_
    --> x✝ : x✝¹ ∈ range n3  ⊢ d x✝¹ * EP j x✝¹ = d x✝¹ * ∑ j_1 ∈ range nb, bP j j_1 * ip (ee x✝¹) (g j_1)
    congr 1; /-> ⊢ EP j x✝¹ = ∑ j_1 ∈ range nb, bP j j_1 * ip (ee x✝¹) (g j_1) -/ exact sum_congr rfl fun k hk => by rw [EE_eq, ee0 (mem_range.1 hk)]
  have eR (i j) : ∑ k ∈ range n3, bR i k * ER j k = ip (R i) (R j) := by rw [ip_ll tee tee]; /-> ⊢ ∑ k ∈ range n3, bR i k * ER j k = ∑ i_1 ∈ range n3, bR i i_1 * ∑ j_1 ∈ range n3, bR j j_1 * ip (ee i_1) (ee j_1) -/ simp only [ER, EE_eq]
  obtain ⟨p, hp⟩ : ∃ p, p = lc kk c P := ⟨_, rfl⟩
  obtain ⟨r, hr⟩ : ∃ p, p = lc kk c R := ⟨_, rfl⟩
  have tp : Trial p := hp ▸ tlc tP
  have tr : Trial r := hr ▸ tlc tR
  obtain ⟨w, hw⟩ : ∃ w : Fn, w = fun x => u x - p x := ⟨_, rfl⟩
  have tw : Trial w := hw ▸ hu.sub tp
  have eD (j) (hj : j < kk) : ∑ i ∈ range kk, c i * bD i j = ip (Ψ j) w := by
    simp only [bD, mul_sub, sum_sub_distrib, sum_kd hj, eP]; rw [hw, ip_sub hu tp (tΨ _), hp, ip_lc' tP (tΨ _)]; /-> ⊢ c j - ∑ x ∈ range kk, c x * ip (lc n3 (bF j) ee) (P x) = ip (Ψ j) u - ∑ i ∈ range kk, c i * ip (Ψ j) (P i) -/ rfl
  have sH (v) (hv : Trial v) : ip (lc kk c H) v = al 0 * T p v + ip p (fun x => V 1 x * v x) - e0 * ip p v := by
    rw [hp, ip_lc tH hv, T_lc tP hv, ip_lc tP hv, ip_lc tP (by fun_prop)]
    --> ⊢ ∑ i ∈ range kk, c i * ip (H i) v = (al 0 * ∑ i ∈ range kk, c i * T (P i) v + ∑ i ∈ range kk, c i * ip (P i) fun x => V 1 x * v x) - e0 * ∑ i ∈ range kk, c i * ip (P i) v
    simp only [mul_sum, ← sum_add_distrib, ← sum_sub_distrib]; /-> ⊢ ∑ i ∈ range kk, c i * ip (H i) v = ∑ x ∈ range kk, ((al 0 * (c x * T (P x) v) + c x * ip (P x) fun x => V 1 x * v x) - e0 * (c x * ip (P x) v)) -/ exact sum_congr rfl fun j _ => by rw [sendH j hv]; /-> j : ℕ;  x✝ : j ∈ range kk  ⊢ c j * ((al 0 * T (lc nb (bP j) g) v + ip (lc nb (bP j) g) fun x => V 1 x * v x) - e0 * ip (lc nb (bP j) g) v) = (al 0 * (c j * T (P j) v) + c j * ip (P j) fun x => V 1 x * v x) - e0 * (c j * ip (P j) v) -/ ring
  have sR : ip r w = ip (lc kk c H) w - ∑ k ∈ range kk, (∑ i ∈ range kk, c i * bZ i k) * ∑ i ∈ range kk, c i * bD i k := by
    have this (j) : ip (R j) w = ip (H j) w - ip (lc kk (bZ j) Ψ) w := by
      unfold Ψ; rw [lc_lc]; /-> ⊢ ip (R j) w = ip (H j) w - ip (lc n3 (fun i => ∑ j_1 ∈ range kk, bZ j j_1 * bF j_1 i) ee) w -/ simp only [R, H, ip_lc tee tw, bR, sub_mul, sum_sub_distrib]
    rw [hr, ip_lc tR tw, ip_lc tH tw]; simp only [this, mul_sub, sum_sub_distrib]; congr 1
    --> ⊢ ∑ x ∈ range kk, c x * ip (lc kk (bZ x) Ψ) w = …
    rw [← ip_lc (fun _ => tlc tΨ) tw, lc_lc, ip_lc tΨ tw]; /-> ⊢ ∑ i ∈ range kk, (∑ j ∈ range kk, c j * bZ j i) * ip (Ψ i) w = … -/ exact sum_congr rfl fun k hk => by rw [eD k (mem_range.1 hk)]
  have eL : ∑ k ∈ range (pn 3), (∑ i ∈ range kk, c i * (La 0 k * bD i (MM + pn 2 + pn 2 + k))) * ∑ i ∈ range kk, c i * bD i (MM + pn 2 + pn 2 + k) = ∑ j ∈ range (pn 3), La 0 j * ip (L 0 (cs 0 j)) w ^ 2 := by
    refine sum_congr rfl fun k hk => ?_
    --> k : ℕ;  hk : k ∈ range (pn 3)  ⊢ … = La 0 k * ip (L 0 (cs 0 k)) w ^ 2
    have : Ψ (MM + pn 2 + pn 2 + k) = L 0 (cs 0 k) := lc_emb (o := 0) (m := nb) _ (by unfold n3; /-> ⊢ 0 + nb ≤ 3 * nb -/ omega)
      (fun i => by rw [bF, if_neg (by omega), if_neg (by omega), if_neg (by omega)]; simp) fun i hi => by simp [f0, ee0 hi]
    simp only [mul_left_comm (c _), ← mul_sum]; rw [eD _ (by rw [mem_range] at hk; unfold kk; omega), this]; /-> ⊢ La 0 k * ip (L 0 (cs 0 k)) w * ip (L 0 (cs 0 k)) w = La 0 k * ip (L 0 (cs 0 k)) w ^ 2 -/ ring
  have a := stepA S A 0 (by omega) tw
  --> a : 0 ≤ al 0 * T w w + pv (V (3 * 0 + 1)) w + sB 0 * ip w w + ∑ j ∈ range (pn (3 + 0)), La 0 j * ip (L (3 * 0) (cs 0 j)) w ^ 2
  simp only [mul_zero, zero_add, add_zero] at a
  --> a : 0 ≤ al 0 * T w w + pv (V 1) w + sB 0 * ip w w + ∑ x ∈ range (pn 3), La 0 x * ip (L 0 (cs 0 x)) w ^ 2
  have cs : 0 ≤ pr 2 * ip w w + 2 * ip r w + 1 / pr 2 * ip r r := by
    simp only [ip, ← integral_const_mul]; rw [← integral_add (by fun_prop) (by fun_prop), ← integral_add (by fun_prop) (by fun_prop)]
    --> ⊢ 0 ≤ ∫ (a : Space), pr 2 * (w a * w a) + 2 * (r a * w a) + 1 / pr 2 * (r a * r a)
    exact integral_nonneg fun x => le_of_le_of_eq (b := (pr 2 * w x + r x) ^ 2 / pr 2) (by simp only [Pi.zero_apply]; positivity) (by field_simp; /-> x : Space  ⊢ (pr 2 * w x + r x) ^ 2 = pr 2 * w x * (pr 2 * w x + r x * 2) + r x ^ 2 -/ ring)
  have v2 : pv (V 1) w = pv (V 1) u - 2 * ip p (fun x => V 1 x * u x) + ip p fun x => V 1 x * p x := by
    simp only [ip, pv, ← integral_const_mul]; rw [← integral_sub (by fun_prop) (by fun_prop), ← integral_add (by fun_prop) (by fun_prop)]
    --> ⊢ ∫ (x : Space), V 1 x * w x ^ 2 = ∫ (a : Space), V 1 a * u a ^ 2 - 2 * (p a * (V 1 a * u a)) + p a * (V 1 a * p a)
    congr 1; ext x; rw [hw]; /-> x : Space  ⊢ V 1 x * (fun x => u x - p x) x ^ 2 = V 1 x * u x ^ 2 - 2 * (p x * (V 1 x * u x)) + p x * (V 1 x * p x) -/ ring
  have t2 := T_sub2 hu tp; have i2 := ip_sub2 hu tp; have h2 := ip_sub hu tp (tlc (n := kk) (c := c) tH)
  --> t2 : (T (fun x => u x - p x) fun x => u x - p x) = T u u - 2 * T p u + T p p
  --> i2 : (ip (fun x => u x - p x) fun x => u x - p x) = ip u u - 2 * ip p u + ip p p
  --> h2 : (ip (lc kk c H) fun x => u x - p x) = ip (lc kk c H) u - ip (lc kk c H) p
  rw [← hw] at t2 i2 h2
  --> t2 : T w w = T u u - 2 * T p u + T p p;  i2 : ip w w = ip u u - 2 * ip p u + ip p p
  --> h2 : ip (lc kk c H) w = ip (lc kk c H) u - ip (lc kk c H) p
  unfold Hm; simp only [eP, eR]
  --> ⊢ quad kk (fun i j => ip (lc n3 (bH i) ee) (P j) - 1 / pr 2 * ip (R i) (R j) + 2 * ∑ k ∈ range kk, bZ i k * bD j k - ∑ k ∈ range (pn 3), La 0 k * bD i (MM + pn 2 + pn 2 + k) * bD j (MM + pn 2 + pn 2 + k)) c ≤ …
  rw [quad_sub, quad_add, quad_sub, quad_mul, quad_mul, quad_gram, quad_gram, eL, ← ip_q tH tP, ← ip_q tR tR, ← hp, ← hr]
  --> ⊢ ip (lc kk c H) p - 1 / pr 2 * ip r r + 2 * ∑ k ∈ range kk, (∑ i ∈ range kk, c i * bZ i k) * ∑ i ∈ range kk, c i * bD i k - ∑ j ∈ range (pn 3), La 0 j * ip (L 0 (Numerics.cs 0 j)) w ^ 2 ≤ …
  have s1 := sH u hu; have s2 := sH p tp
  --> s1 : ip (lc kk c H) u = (al 0 * T p u + ip p fun x => V 1 x * u x) - e0 * ip p u
  --> s2 : ip (lc kk c H) p = (al 0 * T p p + ip p fun x => V 1 x * p x) - e0 * ip p p
  rw [t2, i2] at a; rw [i2] at cs; unfold e0 at *; linarith
lemma stepB (S : Sc.Facts) (A : SA.Facts) (F : SB.Facts) (hu : Trial u) :
    e0 * ip u u + ∑ a ∈ range MM, ∑ b ∈ range MM, hS a b * (ip (Φ a) u * ip (Φ b) u) + al 1 * T (QQ u) (QQ u) ≤ (al 0 + al 1) * T u u + pv (V 1) u := by
  obtain ⟨-, f1, f2, -⟩ := F.1
  --> f1 : lof 9 + lln 9 ≤ nb;  f2 : lof 10 + lln 10 ≤ nb
  have p := quad_nonneg F.2.1 fun j => ip (Ψ j) u
  --> p : 0 ≤ quad kk (fun i j => Hm i j - ∑ a ∈ range MM, ∑ b ∈ range MM, hS a b * (kd i a * kd j b) - al 1 * (∑ a ∈ range (pn 2), ∑ b ∈ range (pn 2), pT a b * (kd i (MM + a) * kd j (MM + b)) - 2 * ∑ a ∈ range (pn 2), kd i (MM + a) * kd j (MM + pn 2 + a))) fun j => ip (Ψ j) u
  have k : kk = MM + pn 2 + pn 2 + pn 3 := rfl
  have n : n3 = 3 * nb := rfl
  have y1 (a) (h : a ∈ range MM) : Ψ a = Φ a := lc_emb (o := lof 9) _ (by omega) (fun i => by rw [bF, if_pos (mem_range.1 h)]) fun i hi => ee0 (by omega)
  have y2 (a) (h : a ∈ range (pn 2)) : Ψ (MM + a) = φ a := lc_emb (o := lof 10) _ (by omega) (fun i => by simp [bF, mem_range.1 h]) fun i hi => ee0 (by omega)
  have y3 (a) (h : a ∈ range (pn 2)) : Ψ (MM + pn 2 + a) = TL 10 (cp a) := lc_emb (o := nb + lof 10) _ (by omega) (fun i => by rw [bF, if_neg (by omega)]; simp [mem_range.1 h]) fun i hi => by rw [add_assoc, ee1 (by omega)]
  have l1 (a) (h : a ∈ range MM) : a < kk := by rw [mem_range] at h; /-> h : a < MM -/ omega
  have l2 (a) (h : a ∈ range (pn 2)) : MM + a < kk := by rw [mem_range] at h; /-> h : a < pn 2 -/ omega
  have l3 (a) (h : a ∈ range (pn 2)) : MM + pn 2 + a < kk := by rw [mem_range] at h; omega
  simp only [quad_sub, quad_mul, quad_sum] at p
  --> p : 0 ≤ ((quad kk Hm fun j => ip (Ψ j) u) - ∑ x ∈ range MM, ∑ x_1 ∈ range MM, hS x x_1 * quad kk (fun i j => kd i x * kd j x_1) fun j => ip (Ψ j) u) - al 1 * ((∑ x ∈ range (pn 2), ∑ x_1 ∈ range (pn 2), pT x x_1 * quad kk (fun i j => kd i (MM + x) * kd j (MM + x_1)) fun j => ip (Ψ j) u) - 2 * ∑ a ∈ range (pn 2), quad kk (fun i j => …) fun j => ip (Ψ j) u)
  rw [sum_congr rfl fun a ha => sum_congr rfl fun b hb => congrArg (hS a b * ·) (quad_sel (l1 a ha) (l1 b hb) _),
    sum_congr rfl fun a ha => sum_congr rfl fun b hb => congrArg (pT a b * ·) (quad_sel (l2 a ha) (l2 b hb) _),
    sum_congr rfl fun a ha => quad_sel (l2 a ha) (l3 a ha) _] at p
  --> p : 0 ≤ (quad kk Hm fun j => ip (Ψ j) u) - ∑ a ∈ range MM, ∑ b ∈ range MM, hS a b * (ip (Ψ a) u * ip (Ψ b) u) - al 1 * (∑ a ∈ range (pn 2), ∑ b ∈ range (pn 2), pT a b * (ip (Ψ (MM + a)) u * ip (Ψ (MM + b)) u) - 2 * ∑ a ∈ range (pn 2), ip (Ψ (MM + a)) u * ip (Ψ (MM + pn 2 + a)) u)
  simp +contextual only [y1, y2, y3] at p
  --> p : 0 ≤ (quad kk Hm fun j => ip (Ψ j) u) - ∑ x ∈ range MM, ∑ x_1 ∈ range MM, hS x x_1 * (ip (Φ x) u * ip (Φ x_1) u) - al 1 * (∑ x ∈ range (pn 2), ∑ x_1 ∈ range (pn 2), pT x x_1 * (ip (φ x) u * ip (φ x_1) u) - 2 * ∑ x ∈ range (pn 2), ip (φ x) u * ip (TL 10 (cp x)) u)
  have t1 : T (PP u) u = ∑ a ∈ range (pn 2), ip (φ a) u * ip (TL 10 (cp a)) u := by
    refine (T_lc tφ hu).trans ?_; unfold φ; /-> ⊢ ∑ i ∈ range (pn 2), ip (fun x => L 10 (cp i) x) u * T (fun x => L 10 (cp i) x) u = ∑ a ∈ range (pn 2), ip (fun x => L 10 (cp a) x) u * ip (TL 10 (cp a)) u -/ simp only [T_L _ _ hu]
  have t2 : T (PP u) (PP u) = ∑ a ∈ range (pn 2), ∑ b ∈ range (pn 2), pT a b * (ip (φ a) u * ip (φ b) u) := by
    refine (T_lc tφ (tPP u)).trans (sum_congr rfl fun a _ => ?_)
    --> a : ℕ;  x✝ : a ∈ range (pn 2)
    --> ⊢ ip (φ a) u * T (φ a) (PP u) = ∑ b ∈ range (pn 2), pT a b * (ip (φ a) u * ip (φ b) u)
    unfold PP; rw [T_comm, T_lc tφ (tφ a), mul_sum]; refine sum_congr rfl fun b _ => ?_
    --> b : ℕ;  x✝ : b ∈ range (pn 2)
    --> ⊢ ip (φ a) u * (ip (φ b) u * T (φ b) (φ a)) = pT a b * (ip (φ a) u * ip (φ b) u)
    have : T (φ a) (φ b) = pT a b := (T_L _ _ (tφ b)).trans ((ip_ll (fun _ => t_tg _) fun _ => t_g _).trans (by simp only [pT, pki, gkin_eq]))
    rw [T_comm, this]; /-> ⊢ ip (φ a) u * (ip (φ b) u * pT a b) = pT a b * (ip (φ a) u * ip (φ b) u) -/ ring
  unfold QQ; rw [T_sub2 hu (tPP u), t1, t2]; /-> ⊢ … + al 1 * (T u u - 2 * ∑ a ∈ range (pn 2), ip (φ a) u * ip (TL 10 (cp a)) u + ∑ a ∈ range (pn 2), ∑ b ∈ range (pn 2), pT a b * (ip (φ a) u * ip (φ b) u)) ≤ (al 0 + al 1) * T u u + pv (V 1) u -/ linarith [stepB0 S A F hu]
end My
end
end

-- Module SC
def SC.Facts : Prop :=
  (((0 : ℝ) < (Numerics.«pr» (7 : ℕ))) ∧ (∀ «j» : ℕ, «j» < (Numerics.«pn» (4 : ℕ)) → ((0 : ℝ) ≤ (Numerics.«lam» «j»)))) ∧
  (Numerics.psd Numerics.«kkt» fun «i» «j» : ℕ => ((Numerics.«Hmt» «i» «j») + ((Numerics.«lam» «i») * (Numerics.«kd» «i» «j»)))) ∧
  True
section
noncomputable section
open QM Finset Real Numerics
set_option maxHeartbeats 1000000
namespace My
variable {u v : Fn}
def Vgt (j : ℕ) (x : Space) : ℝ := V 4 x * g j x
@[fun_prop] lemma tVgt (j) : Trial (Vgt j) := by unfold Vgt; /-> ⊢ Trial fun x => V 4 x * g j x -/ fun_prop
def gb (i : ℕ) (x : Space) : ℝ := g (bo i) x
lemma t_gb (i) : Trial (gb i) := t_g _
def eet (i : ℕ) : Fn := if i < nbt then g (bo i) else if i < 2 * nbt then tg (bo (i - nbt)) else Vgt (bo (i - 2 * nbt))
lemma teet (i) : Trial (eet i) := by unfold eet; split_ifs; /-> h✝ : i < nbt  ⊢ Trial (g (bo i)) -/ exacts [t_g _, t_tg _, tVgt _]
lemma Vg_eqt (j) : Vgt j = lc (lln 4) (fun a => vgt j a 4) fun a => G (ga (lof 4 + a) + ga j) (pt (gp (lof 4 + a) j)) := by
  ext x; /-> x : Space  ⊢ Vgt j x = lc (lln 4) (fun a => vgt j a 4) (fun a => G (ga (lof 4 + a) + ga j) (pt (gp (lof 4 + a) j))) x -/ simp [Vgt, V, L, lc, sum_mul, mul_assoc, g_mul, vgt]
lemma eGV_eqt (i j) : eGVt i j = ip (g i) (Vgt j) := by
  rw [Vg_eqt, ip_lc' (fun _ => tG (ga2 _ _)) (t_g _)]; refine sum_congr rfl fun a _ => ?_
  --> a : ℕ;  x✝ : a ∈ range (lln 4)
  --> ⊢ vgt j a 4 * fov (ga i) (vgt j a 3) (dvgt i j a) = vgt j a 4 * ip (g i) (G (ga (lof 4 + a) + ga j) (pt (gp (lof 4 + a) j)))
  unfold g; rw [ip_GG (ga_pos _) (ga2 _ _), pt_d]; /-> ⊢ … = vgt j a 4 * fov (ga i) (ga (lof 4 + a) + ga j) (sq3 (gx i 0 - gp (lof 4 + a) j 0) (gx i 1 - gp (lof 4 + a) j 1) (gx i 2 - gp (lof 4 + a) j 2)) -/ simp [dvgt, vgt]
lemma eTV_eqt (i j) : eTVt i j = ip (tg i) (Vgt j) := by
  rw [Vg_eqt, ip_lc' (fun _ => tG (ga2 _ _)) (t_tg _)]; refine sum_congr rfl fun a _ => ?_
  --> a : ℕ;  x✝ : a ∈ range (lln 4)
  --> ⊢ vgt j a 4 * fkin (ga i) (vgt j a 3) (dvgt i j a) = vgt j a 4 * ip (tg i) (G (ga (lof 4 + a) + ga j) (pt (gp (lof 4 + a) j)))
  unfold tg; rw [ip_TG (ga_pos _) (ga2 _ _), pt_d]; /-> ⊢ … = vgt j a 4 * fkin (ga i) (ga (lof 4 + a) + ga j) (sq3 (gx i 0 - gp (lof 4 + a) j 0) (gx i 1 - gp (lof 4 + a) j 1) (gx i 2 - gp (lof 4 + a) j 2)) -/ simp [dvgt, vgt]
lemma eVV_eqt (i j) : eVVt i j = ip (Vgt i) (Vgt j) := by
  have e (j) : Vgt j = lc (lln 4) (fun a => gc (lof 4 + a)) fun a x => g (lof 4 + a) x * g j x := by ext x; /-> x : Space  ⊢ Vgt j x = lc (lln 4) (fun a => gc (lof 4 + a)) (fun a x => g (lof 4 + a) x * g j x) x -/ simp [Vgt, V, L, lc, sum_mul, mul_assoc]
  rw [e, e, ip_q (fun _ => by fun_prop) (fun _ => by fun_prop), ← quad_tri _ (fun a b => by unfold ip; congr 1; ext x; /-> a b : ℕ;  x : Space  ⊢ (fun x => g (lof 4 + a) x * g i x) x * (fun x => g (lof 4 + b) x * g j x) x = (fun x => g (lof 4 + b) x * g i x) x * (fun x => g (lof 4 + a) x * g j x) x -/ ring)]
  --> ⊢ eVVt i j = quad (lln 4) (fun i_1 j_1 => if j_1 ≤ i_1 then (ip (fun x => g (lof 4 + i_1) x * g i x) fun x => g (lof 4 + j_1) x * g j x) * if j_1 < i_1 then 2 else 1 else 0) fun a => gc (lof 4 + a)
  simp only [eVVt, quad, mul_sum]; refine sum_congr rfl fun a _ => sum_congr rfl fun b _ => ?_
  --> a : ℕ;  x✝¹ : a ∈ range (lln 4);  b : ℕ;  x✝ : b ∈ range (lln 4)
  --> ⊢ (gk i j * if b ≤ a then vvt a b 4 * fov (vvt a b 3) (ga i + ga j) (sq3 (vvt a b 0 - gp i j 0) (vvt a b 1 - gp i j 1) (vvt a b 2 - gp i j 2)) else 0) = (gc (lof 4 + a) * if b ≤ a then (ip (fun x => g (lof 4 + a) x * g i x) fun x => g (lof 4 + b) x * g j x) * if b < a then 2 else 1 else 0) * gc (lof 4 + b)
  rw [ip4, ip_GG (ga2 _ _) (ga2 _ _), pt_d]; simp [vvt, wt]; split_ifs <;> ring
lemma EE_eqt (i j) : EEt i j = ip (eet i) (eet j) := by
  have this (i j) (h : i ≤ j) : E0t i j = ip (eet i) (eet j) := by
    unfold E0t eet; split_ifs <;> try omega
    --> h✝¹ : j < nbt;  h✝ : i < nbt  ⊢ gov (bo i) (bo j) = ip (g (bo i)) (g (bo j))
    all_goals first | rw [gov_eq] | rw [gkin_eq, ip_comm] | rw [eGV_eqt] | rw [eTV_eqt] | rw [eVV_eqt] | (rw [gd_eq]; exact (ip_TT (ga_pos _) (ga_pos _)).symm)
  unfold EEt; split_ifs with h; exact this _ _ h; /-> h : ¬i ≤ j  ⊢ E0t j i = ip (eet i) (eet j) -/ rw [this _ _ (by omega), ip_comm]
def Ψt (j : ℕ) : Fn := lc n3t (bFt j) eet
lemma tΨt (j) : Trial (Ψt j) := tlc teet
lemma ee0t {i} (h : i < nbt) : eet i = g (bo i) := if_pos h
lemma ee1t {i} (h : i < nbt) : eet (nbt + i) = tg (bo i) := by rw [eet, if_neg (by omega), if_pos (by omega)]; /-> ⊢ tg (bo (nbt + i - nbt)) = tg (bo i) -/ simp
lemma ee2t (i) : eet (2 * nbt + i) = Vgt (bo i) := by rw [eet, if_neg (by omega), if_neg (by omega)]; /-> ⊢ Vgt (bo (2 * nbt + i - 2 * nbt)) = Vgt (bo i) -/ simp
lemma sendHt (j) (hu : Trial u) : ip (lc n3t (bHt j) eet) u = al 1 * T (lc nbt (bPt j) gb) u + ip (lc nbt (bPt j) gb) (fun x => V 4 x * u x) - e0t * ip (lc nbt (bPt j) gb) u := by
  rw [ip_lc teet hu, T_lc t_gb hu, ip_lc t_gb hu, ip_lc t_gb (by fun_prop), show n3t = 2 * nbt + nbt by unfold n3t; ring, sum_range_add, show range (2 * nbt) = range (nbt + nbt) by rw [two_mul], sum_range_add]
  --> ⊢ ∑ x ∈ range nbt, bHt j x * ip (eet x) u + ∑ x ∈ range nbt, bHt j (nbt + x) * ip (eet (nbt + x)) u + ∑ x ∈ range nbt, bHt j (2 * nbt + x) * ip (eet (2 * nbt + x)) u = (al 1 * ∑ i ∈ range nbt, bPt j i * T (gb i) u + ∑ i ∈ range nbt, bPt j i * ip (gb i) fun x => V 4 x * u x) - e0t * ∑ i ∈ range nbt, bPt j i * ip (gb i) u
  simp only [mul_sum, ← sum_add_distrib, ← sum_sub_distrib]; refine sum_congr rfl fun i hi => ?_
  --> i : ℕ;  hi : i ∈ range nbt
  --> ⊢ bHt j i * ip (eet i) u + bHt j (nbt + i) * ip (eet (nbt + i)) u + bHt j (2 * nbt + i) * ip (eet (2 * nbt + i)) u = (al 1 * (bPt j i * T (gb i) u) + …) - e0t * (bPt j i * ip (gb i) u)
  rw [mem_range] at hi
  --> hi : i < nbt
  have : ip (Vgt (bo i)) u = ip (g (bo i)) fun x => V 4 x * u x := by unfold ip Vgt; congr 1; ext x; /-> x : Space  ⊢ V 4 x * g (bo i) x * u x = g (bo i) x * (fun x => V 4 x * u x) x -/ ring
  rw [show gb i = g (bo i) from rfl, ee0t hi, ee1t hi, ee2t, T_g _ hu, this]
  --> ⊢ (bHt j i * ip (g (bo i)) u + bHt j (nbt + i) * ip (tg (bo i)) u + bHt j (2 * nbt + i) * ip (g (bo i)) fun x => V 4 x * u x) = (al 1 * (bPt j i * ip (tg (bo i)) u) + bPt j i * ip (g (bo i)) fun x => V 4 x * u x) - e0t * (bPt j i * ip (g (bo i)) u)
  simp [bHt, hi, show nbt + i < 2 * nbt by omega, show ¬ 2 * nbt + i < nbt by omega]; /-> ⊢ (-(e0t * bPt j i * ip (g (bo i)) u) + al 1 * bPt j i * ip (tg (bo i)) u + …) = (al 1 * (bPt j i * ip (tg (bo i)) u) + bPt j i * ip (g (bo i)) fun x => V 4 x * u x) - e0t * (bPt j i * ip (g (bo i)) u) -/ ring
lemma stepB0t (S : Sc.Facts) (A : SA.Facts) (F : SC.Facts) (hu : Trial u) :
    quad kkt Hmt (fun j => ip (Ψt j) u) ≤ al 1 * T u u + pv (V 4) u - e0t * ip u u := by
  obtain ⟨dp, -⟩ := F.1
  --> dp : 0 < pr 7
  set c := fun j => ip (Ψt j) u
  --> ⊢ quad kkt Hmt c ≤ al 1 * T u u + pv (V 4) u - e0t * ip u u
  let P := fun j => lc nbt (bPt j) gb
  let H := fun j => lc n3t (bHt j) eet
  let R := fun j => lc n3t (bRt j) eet
  have tP (j) : Trial (P j) := tlc t_gb
  have tH (j) : Trial (H j) := tlc teet
  have tR (j) : Trial (R j) := tlc teet
  have eP (d j) : ∑ k ∈ range n3t, d k * EPt j k = ip (lc n3t d eet) (P j) := by
    rw [ip_ll teet t_gb]; refine sum_congr rfl fun _ _ => ?_
    --> x✝ : x✝¹ ∈ range n3t
    --> ⊢ d x✝¹ * EPt j x✝¹ = d x✝¹ * ∑ j_1 ∈ range nbt, bPt j j_1 * ip (eet x✝¹) (gb j_1)
    congr 1; /-> ⊢ EPt j x✝¹ = ∑ j_1 ∈ range nbt, bPt j j_1 * ip (eet x✝¹) (gb j_1) -/ exact sum_congr rfl fun k hk => by rw [EE_eqt, ee0t (mem_range.1 hk)]; /-> k : ℕ;  hk : k ∈ range nbt  ⊢ bPt j k * ip (eet x✝¹) (g (bo k)) = bPt j k * ip (eet x✝¹) (gb k) -/ rfl
  have eR (i j) : ∑ k ∈ range n3t, bRt i k * ERt j k = ip (R i) (R j) := by rw [ip_ll teet teet]; /-> ⊢ ∑ k ∈ range n3t, bRt i k * ERt j k = ∑ i_1 ∈ range n3t, bRt i i_1 * ∑ j_1 ∈ range n3t, bRt j j_1 * ip (eet i_1) (eet j_1) -/ simp only [ERt, EE_eqt]
  obtain ⟨p, hp⟩ : ∃ p, p = lc kkt c P := ⟨_, rfl⟩
  obtain ⟨r, hr⟩ : ∃ p, p = lc kkt c R := ⟨_, rfl⟩
  have tp : Trial p := hp ▸ tlc tP
  have tr : Trial r := hr ▸ tlc tR
  obtain ⟨w, hw⟩ : ∃ w : Fn, w = fun x => u x - p x := ⟨_, rfl⟩
  have tw : Trial w := hw ▸ hu.sub tp
  have eD (j) (hj : j < kkt) : ∑ i ∈ range kkt, c i * bDt i j = ip (Ψt j) w := by
    simp only [bDt, mul_sub, sum_sub_distrib, sum_kd hj, eP]; rw [hw, ip_sub hu tp (tΨt _), hp, ip_lc' tP (tΨt _)]; /-> ⊢ c j - ∑ x ∈ range kkt, c x * ip (lc n3t (bFt j) eet) (P x) = ip (Ψt j) u - ∑ i ∈ range kkt, c i * ip (Ψt j) (P i) -/ rfl
  have sH (v) (hv : Trial v) : ip (lc kkt c H) v = al 1 * T p v + ip p (fun x => V 4 x * v x) - e0t * ip p v := by
    rw [hp, ip_lc tH hv, T_lc tP hv, ip_lc tP hv, ip_lc tP (by fun_prop)]
    --> ⊢ ∑ i ∈ range kkt, c i * ip (H i) v = (al 1 * ∑ i ∈ range kkt, c i * T (P i) v + ∑ i ∈ range kkt, c i * ip (P i) fun x => V 4 x * v x) - e0t * ∑ i ∈ range kkt, c i * ip (P i) v
    simp only [mul_sum, ← sum_add_distrib, ← sum_sub_distrib]; /-> ⊢ ∑ i ∈ range kkt, c i * ip (H i) v = ∑ x ∈ range kkt, ((al 1 * (c x * T (P x) v) + c x * ip (P x) fun x => V 4 x * v x) - e0t * (c x * ip (P x) v)) -/ exact sum_congr rfl fun j _ => by rw [sendHt j hv]; /-> j : ℕ;  x✝ : j ∈ range kkt  ⊢ c j * ((al 1 * T (lc nbt (bPt j) gb) v + ip (lc nbt (bPt j) gb) fun x => V 4 x * v x) - e0t * ip (lc nbt (bPt j) gb) v) = (al 1 * (c j * T (P j) v) + c j * ip (P j) fun x => V 4 x * v x) - e0t * (c j * ip (P j) v) -/ ring
  have sR : ip r w = ip (lc kkt c H) w - ∑ k ∈ range kkt, (∑ i ∈ range kkt, c i * bZt i k) * ∑ i ∈ range kkt, c i * bDt i k := by
    have this (j) : ip (R j) w = ip (H j) w - ip (lc kkt (bZt j) Ψt) w := by
      unfold Ψt; rw [lc_lc]; /-> ⊢ ip (R j) w = ip (H j) w - ip (lc n3t (fun i => ∑ j_1 ∈ range kkt, bZt j j_1 * bFt j_1 i) eet) w -/ simp only [R, H, ip_lc teet tw, bRt, sub_mul, sum_sub_distrib]
    rw [hr, ip_lc tR tw, ip_lc tH tw]; simp only [this, mul_sub, sum_sub_distrib]; congr 1
    --> ⊢ ∑ x ∈ range kkt, c x * ip (lc kkt (bZt x) Ψt) w = …
    rw [← ip_lc (fun _ => tlc tΨt) tw, lc_lc, ip_lc tΨt tw]; /-> ⊢ ∑ i ∈ range kkt, (∑ j ∈ range kkt, c j * bZt j i) * ip (Ψt i) w = … -/ exact sum_congr rfl fun k hk => by rw [eD k (mem_range.1 hk)]
  have eL : ∑ k ∈ range (pn 4), (∑ i ∈ range kkt, c i * (La 1 k * bDt i (k))) * ∑ i ∈ range kkt, c i * bDt i (k) = ∑ j ∈ range (pn 4), La 1 j * ip (L 3 (cs 1 j)) w ^ 2 := by
    refine sum_congr rfl fun k hk => ?_
    --> k : ℕ;  hk : k ∈ range (pn 4)  ⊢ … = La 1 k * ip (L 3 (cs 1 k)) w ^ 2
    have : Ψt (k) = L 3 (cs 1 k) := lc_emb (o := 0) (m := nbt) _ (by unfold n3t; /-> ⊢ 0 + nbt ≤ 3 * nbt -/ omega)
      (fun i => by rw [bFt]; simp) fun i hi => by simp [bo, ee0t hi]
    simp only [mul_left_comm (c _), ← mul_sum]; rw [eD _ (by rw [mem_range] at hk; unfold kkt; omega), this]; /-> ⊢ La 1 k * ip (L 3 (cs 1 k)) w * ip (L 3 (cs 1 k)) w = La 1 k * ip (L 3 (cs 1 k)) w ^ 2 -/ ring
  have a := stepA S A 1 (by omega) tw
  --> a : 0 ≤ al 1 * T w w + pv (V (3 * 1 + 1)) w + sB 1 * ip w w + ∑ j ∈ range (pn (3 + 1)), La 1 j * ip (L (3 * 1) (cs 1 j)) w ^ 2
  simp only [Nat.reduceMul, Nat.reduceAdd] at a
  --> a : 0 ≤ al 1 * T w w + pv (V 4) w + sB 1 * ip w w + ∑ x ∈ range (pn 4), La 1 x * ip (L 3 (cs 1 x)) w ^ 2
  have cs : 0 ≤ pr 7 * ip w w + 2 * ip r w + 1 / pr 7 * ip r r := by
    simp only [ip, ← integral_const_mul]; rw [← integral_add (by fun_prop) (by fun_prop), ← integral_add (by fun_prop) (by fun_prop)]
    --> ⊢ 0 ≤ ∫ (a : Space), pr 7 * (w a * w a) + 2 * (r a * w a) + 1 / pr 7 * (r a * r a)
    exact integral_nonneg fun x => le_of_le_of_eq (b := (pr 7 * w x + r x) ^ 2 / pr 7) (by simp only [Pi.zero_apply]; positivity) (by field_simp; /-> x : Space  ⊢ (pr 7 * w x + r x) ^ 2 = pr 7 * w x * (pr 7 * w x + r x * 2) + r x ^ 2 -/ ring)
  have v2 : pv (V 4) w = pv (V 4) u - 2 * ip p (fun x => V 4 x * u x) + ip p fun x => V 4 x * p x := by
    simp only [ip, pv, ← integral_const_mul]; rw [← integral_sub (by fun_prop) (by fun_prop), ← integral_add (by fun_prop) (by fun_prop)]
    --> ⊢ ∫ (x : Space), V 4 x * w x ^ 2 = ∫ (a : Space), V 4 a * u a ^ 2 - 2 * (p a * (V 4 a * u a)) + p a * (V 4 a * p a)
    congr 1; ext x; rw [hw]; /-> x : Space  ⊢ V 4 x * (fun x => u x - p x) x ^ 2 = V 4 x * u x ^ 2 - 2 * (p x * (V 4 x * u x)) + p x * (V 4 x * p x) -/ ring
  have t2 := T_sub2 hu tp; have i2 := ip_sub2 hu tp; have h2 := ip_sub hu tp (tlc (n := kkt) (c := c) tH)
  --> t2 : (T (fun x => u x - p x) fun x => u x - p x) = T u u - 2 * T p u + T p p
  --> i2 : (ip (fun x => u x - p x) fun x => u x - p x) = ip u u - 2 * ip p u + ip p p
  --> h2 : (ip (lc kkt c H) fun x => u x - p x) = ip (lc kkt c H) u - ip (lc kkt c H) p
  rw [← hw] at t2 i2 h2
  --> t2 : T w w = T u u - 2 * T p u + T p p;  i2 : ip w w = ip u u - 2 * ip p u + ip p p
  --> h2 : ip (lc kkt c H) w = ip (lc kkt c H) u - ip (lc kkt c H) p
  unfold Hmt; simp only [eP, eR]
  --> ⊢ quad kkt (fun i j => ip (lc n3t (bHt i) eet) (P j) - 1 / pr 7 * ip (R i) (R j) + 2 * ∑ k ∈ range kkt, bZt i k * bDt j k - ∑ k ∈ range (pn 4), La 1 k * bDt i k * bDt j k) c ≤ …
  rw [quad_sub, quad_add, quad_sub, quad_mul, quad_mul, quad_gram, quad_gram, eL, ← ip_q tH tP, ← ip_q tR tR, ← hp, ← hr]
  --> ⊢ ip (lc kkt c H) p - 1 / pr 7 * ip r r + 2 * ∑ k ∈ range kkt, (∑ i ∈ range kkt, c i * bZt i k) * ∑ i ∈ range kkt, c i * bDt i k - ∑ j ∈ range (pn 4), La 1 j * ip (L 3 (Numerics.cs 1 j)) w ^ 2 ≤ …
  have s1 := sH u hu; have s2 := sH p tp
  --> s1 : ip (lc kkt c H) u = (al 1 * T p u + ip p fun x => V 4 x * u x) - e0t * ip p u
  --> s2 : ip (lc kkt c H) p = (al 1 * T p p + ip p fun x => V 4 x * p x) - e0t * ip p p
  rw [t2, i2] at a; rw [i2] at cs; unfold e0t at *; linarith
lemma stepC (S : Sc.Facts) (A : SA.Facts) (F : SC.Facts) (hu : Trial u) :
    0 ≤ al 1 * T u u + pv (V 4) u + -e0t * ip u u + ∑ j ∈ range (pn 4), lam j * ip (L 3 (cs 1 j)) u ^ 2 := by
  have e (k) : Ψt k = L 3 (cs 1 k) := lc_emb (o := 0) (m := nbt) _ (by unfold n3t; omega) (fun i => by rw [bFt]; simp) fun i hi => by simp [bo, ee0t hi]
  have p := quad_nonneg F.2.1 fun j => ip (Ψt j) u
  --> p : 0 ≤ quad kkt (fun i j => Hmt i j + lam i * kd i j) fun j => ip (Ψt j) u
  have q := stepB0t S A F hu
  --> q : (quad kkt Hmt fun j => ip (Ψt j) u) ≤ al 1 * T u u + pv (V 4) u - e0t * ip u u
  rw [quad_add, quad_kd] at p; simp only [e, kkt] at p q; /-> p : 0 ≤ (quad (pn 4) Hmt fun j => ip (L 3 (cs 1 j)) u) + ∑ i ∈ range (pn 4), lam i * ip (L 3 (cs 1 i)) u ^ 2;  q : (quad (pn 4) Hmt fun j => ip (L 3 (cs 1 j)) u) ≤ al 1 * T u u + pv (V 4) u - e0t * ip u u -/ linarith
end My
end
end

-- Module Sp
section
noncomputable section
open QM Finset Real Numerics
set_option maxHeartbeats 1000000
namespace My
def sn21 (z : Config 20) (R : Space) : Config 21 := Fin.snoc (α := fun _ => Space) z R
@[simp] lemma sn_c (z R) (i : Fin 20) : sn21 z R i.castSucc = z i := Fin.snoc_castSucc ..
lemma sn_l (z R) : sn21 z R (Fin.last 20) = R := Fin.snoc_last ..
def SE : (Config 20 × Space) ≃L[ℝ] Config 21 := LinearEquiv.toContinuousLinearEquiv
  { toFun := fun p => sn21 p.1 p.2
    invFun := fun x => (Fin.init x, x (Fin.last 20))
    map_add' := fun p q => funext fun i => by induction i using Fin.lastCases <;> simp only [Pi.add_apply, sn_c, sn_l] <;> rfl
    map_smul' := fun p q => funext fun i => by induction i using Fin.lastCases <;> simp only [Pi.smul_apply, sn_c, sn_l] <;> rfl
    left_inv := fun p => by simp only [sn_l]; /-> ⊢ (Fin.init (sn21 p.1 p.2), p.2) = p -/ simp [sn21]
    right_inv := fun x => Fin.snoc_init_self x }
lemma fub21 {f : Config 21 → ℝ} (h : Integrable f) : Integrable (fun R => ∫ z, f (sn21 z R)) ∧ ∫ x, f x = ∫ R, ∫ z, f (sn21 z R) := by
  have m := (volume_preserving_piFinSuccAbove (fun _ : Fin 21 => Space) (Fin.last 20)).symm
  --> m : MeasurePreserving (⇑(MeasurableEquiv.piFinSuccAbove (fun x => Space) (Fin.last 20)).symm) volume volume
  have i := m.integrable_comp_of_integrable h
  --> i : Integrable (f ∘ ⇑(MeasurableEquiv.piFinSuccAbove (fun x => Space) (Fin.last 20)).symm) volume
  rw [← m.integral_comp']; simp only [sn21, ← Fin.insertNth_last']
  --> ⊢ Integrable (fun R => ∫ (z : Config 20), f ((Fin.last 20).insertNth R z)) volume ∧ ∫ (x : Space × (Fin 20 → Space)), f ((MeasurableEquiv.piFinSuccAbove (fun x => Space) (Fin.last 20)).symm x) ∂volume = ∫ (R : Space) (z : Config 20), f ((Fin.last 20).insertNth R z)
  exact ⟨i.integral_prod_left, integral_prod _ i⟩
def mol (R : Space) := molecule 20 10 ((1, R) :: nuclei)
lemma nuc_eq : nuclei = nucleiOf 5 nZ nX := by simp [nuclei, nucleiOf, List.range_succ, nZ, nX, sel]
def chg : Fin 21 → ℝ := ![-1, -1, -1, -1, -1, -1, -1, -1, -1, -1, -1, -1, -1, -1, -1, -1, -1, -1, -1, -1, 1]
def lab : Fin 21 → ℕ := ![0, 0, 0, 0, 0, 0, 0, 0, 0, 0, 1, 1, 1, 1, 1, 1, 1, 1, 1, 1, 2]
lemma lab_c : ∀ i j : Fin 20, lab i.castSucc = lab j.castSucc ↔ (i.val < 10 ↔ j.val < 10) := by decide +kernel
lemma lab_l : ∀ i j, i ≠ j → lab i = lab j → i ≠ Fin.last 20 := by decide +kernel
lemma mass_c (i : Fin 20) : particles.mass i.castSucc = 1 := by fin_cases i <;> rfl
lemma mass_l : particles.mass (Fin.last 20) = 5496.92154 := rfl
lemma pot_eq : particles.potential = fun x => (∑ i, ((∑ j ∈ Iio i, chg i * chg j / ‖x i - x j‖) + ∑ a ∈ range 5, chg i * nZ a / ‖x i - pt (nX a)‖)) + nuclearRepulsion nuclei := by
  ext x; change (∑ i, (_ + (nuclei.map fun n => chg i * n.1 / ‖x i - n.2‖).sum)) + _ = _
  --> x : Fin 21 → Space
  --> ⊢ ∑ i, (∑ j < i, ![-1, -1, -1, -1, -1, -1, -1, -1, -1, -1, -1, -1, -1, -1, -1, -1, -1, -1, -1, -1, 1] i * ![-1, -1, -1, -1, -1, -1, -1, -1, -1, -1, -1, -1, -1, -1, -1, -1, -1, -1, -1, -1, 1] j / ‖x i - x j‖ + (List.map (fun n => chg i * n.1 / ‖x i - n.2‖) nuclei).sum) + nuclearRepulsion nuclei = …
  simp only [nuc_eq, sum_nucleiOf]; /-> ⊢ ∑ x_1, (∑ j < x_1, … x_1 * … / ‖x x_1 - x j‖ + ∑ x_2 ∈ range 5, chg x_1 * nZ x_2 / ‖x x_1 - !₂[nX x_2 0, nX x_2 1, nX x_2 2]‖) + nuclearRepulsion (nucleiOf 5 nZ nX) = … + nuclearRepulsion (nucleiOf 5 nZ nX) -/ rfl
lemma rep_eq : nuclearRepulsion nuclei = Enn := by rw [nuc_eq, nuclearRepulsion_nucleiOf]; /-> ⊢ ∑ a ∈ range 5, ∑ b ∈ range a, nZ a * nZ b / √(∑ k ∈ range 3, (nX a k - nX b k) ^ 2) = Enn -/ rfl
lemma mol_pot (R z) : (mol R).potential z = ∑ i, ((∑ j ∈ Iio i, 1 / ‖z i - z j‖) - (1 / ‖z i - R‖ + ∑ a ∈ range 5, nZ a / ‖z i - pt (nX a)‖)) + (∑ a ∈ range 5, nZ a / ‖R - pt (nX a)‖ + Enn) := by
  simp only [mol, molecule, coulomb, nuclearRepulsion, rep_eq, List.map_cons, List.sum_cons, one_mul]; simp only [nuc_eq, sum_nucleiOf]; /-> ⊢ ∑ x, (∑ j < x, 1 / ‖z x - z j‖ - (1 / ‖z x - R‖ + ∑ x_1 ∈ range 5, nZ x_1 / ‖z x - !₂[nX x_1 0, nX x_1 1, nX x_1 2]‖)) + (∑ x ∈ range 5, nZ x / ‖R - !₂[nX x 0, nX x 1, nX x 2]‖ + Enn) = … -/ rfl
lemma pot_sn (z R) : particles.potential (sn21 z R) = (mol R).potential z := by
  have c (i : Fin 20) : chg i.castSucc = -1 := by fin_cases i <;> rfl
  have l : chg (Fin.last 20) = 1 := rfl
  rw [pot_eq, mol_pot, rep_eq]; dsimp only; rw [Fin.sum_univ_castSucc, Fin.Iio_last_eq_map]
  simp only [← Fin.map_castSuccEmb_Iio, sum_map, Fin.castSuccEmb_apply, sn_c, sn_l, c, l, neg_mul, one_mul, neg_neg, neg_div, sum_neg_distrib, sum_add_distrib, sum_sub_distrib, norm_sub_rev R (z _)]; /-> ⊢ ∑ x, ∑ x_1 < x, 1 / ‖z x - z x_1‖ + -∑ x, ∑ x_1 ∈ range 5, nZ x_1 / ‖z x - pt (nX x_1)‖ + (-∑ x, 1 / ‖z x - R‖ + ∑ x ∈ range 5, nZ x / ‖R - pt (nX x)‖) + Enn = ∑ x, ∑ j < x, 1 / ‖z x - z j‖ - (∑ x, 1 / ‖z x - R‖ + ∑ x, ∑ a ∈ range 5, nZ a / ‖z x - pt (nX a)‖) + (∑ x ∈ range 5, nZ x / ‖R - pt (nX x)‖ + Enn) -/ ring
lemma reg : Regular particles := Mild.regular (by rw [pot_eq]; /-> ⊢ Mild fun x => ∑ i, (∑ j < i, chg i * chg j / ‖x i - x j‖ + ∑ a ∈ range 5, chg i * nZ a / ‖x i - pt (nX a)‖) + nuclearRepulsion nuclei -/ fun_prop)
  (fun i => by induction i using Fin.lastCases; rw [mass_l]; norm_num; rw [mass_c]; norm_num) (sector_labels _ _)
variable {ψ : Config 21 → ℝ}
lemma pd_c (h : Differentiable ℝ ψ) (z R i k) : pd (unitOf i k) (fun z => ψ (sn21 z R)) z = pd (unitOf i.castSucc k) ψ (sn21 z R) := by
  have a := (h _).hasFDerivAt.comp z (SE.hasFDerivAt.comp z (hasFDerivAt_prodMk_left (𝕜 := ℝ) z R))
  --> a : HasFDerivAt (ψ ∘ ⇑SE ∘ fun e => (e, R)) (fderiv ℝ ψ ((⇑SE ∘ fun e => (e, R)) z) ∘SL ↑SE ∘SL ContinuousLinearMap.inl ℝ (Config 20) Space) z
  refine (congrArg (· (unitOf i k)) a.fderiv).trans (congrArg (fderiv ℝ ψ (sn21 z R)) (?_ : sn21 (unitOf i k) 0 = _))
  --> ⊢ sn21 (unitOf i k) 0 = unitOf i.castSucc k
  funext j; induction j using Fin.lastCases
  --> ⊢ sn21 (unitOf i k) 0 (Fin.last 20) = unitOf i.castSucc k (Fin.last 20)
  · rw [sn_l, unitOf, Pi.single_eq_of_ne (Fin.castSucc_ne_last i).symm]
  --> ⊢ sn21 (unitOf i k) 0 i✝.castSucc = unitOf i.castSucc k i✝.castSucc
  · simp [unitOf, Pi.single_apply]
lemma pd_l (h : Differentiable ℝ ψ) (z R k) : pd (unit k) (fun R => ψ (sn21 z R)) R = pd (unitOf (Fin.last 20) k) ψ (sn21 z R) := by
  have a := (h _).hasFDerivAt.comp R (SE.hasFDerivAt.comp R (hasFDerivAt_prodMk_right (𝕜 := ℝ) z R))
  --> a : HasFDerivAt (ψ ∘ ⇑SE ∘ fun f => (z, f)) (fderiv ℝ ψ ((⇑SE ∘ fun f => (z, f)) R) ∘SL ↑SE ∘SL ContinuousLinearMap.inr ℝ (Config 20) Space) R
  refine (congrArg (· (unit k)) a.fderiv).trans (congrArg (fderiv ℝ ψ (sn21 z R)) (?_ : sn21 0 (unit k) = _))
  --> ⊢ sn21 0 (unit k) = unitOf (Fin.last 20) k
  funext j; induction j using Fin.lastCases
  --> ⊢ sn21 0 (unit k) (Fin.last 20) = unitOf (Fin.last 20) k (Fin.last 20)
  · rw [sn_l, unitOf, Pi.single_eq_same]
  --> i✝ : Fin 20  ⊢ sn21 0 (unit k) i✝.castSucc = unitOf (Fin.last 20) k i✝.castSucc
  · rw [sn_c, unitOf, Pi.single_eq_of_ne (Fin.castSucc_ne_last _)]; /-> ⊢ 0 i✝ = 0 -/ rfl
lemma split (t : Trial ψ) (h : Differentiable ℝ ψ) : Integrable (fun R => (mol R).energy fun z => ψ (sn21 z R)) ∧
    particles.energy ψ = (∫ R, (mol R).energy fun z => ψ (sn21 z R)) + (∫ x, gradSqOf (Fin.last 20) ψ x) / (2 * 5496.92154) := by
  have w := reg.weight
  --> w : Weight particles.potential
  have i : Integrable fun x => ∑ i : Fin 20, gradSqOf i.castSucc ψ x / (2 * 1) + particles.potential x * ψ x ^ 2 := by fun_prop
  have f := fub21 i
  --> f : Integrable (fun R => ∫ (z : Config 20), ∑ i, gradSqOf i.castSucc ψ (sn21 z R) / (2 * 1) + particles.potential (sn21 z R) * ψ (sn21 z R) ^ 2) volume ∧ ∫ (x : Config 21), ∑ i, gradSqOf i.castSucc ψ x / (2 * 1) + particles.potential x * ψ x ^ 2 = ∫ (R : Space) (z : Config 20), ∑ i, gradSqOf i.castSucc ψ (sn21 z R) / (2 * 1) + particles.potential (sn21 z R) * ψ (sn21 z R) ^ 2
  have e (R) : ∫ z, (∑ i : Fin 20, gradSqOf i.castSucc ψ (sn21 z R) / (2 * 1) + particles.potential (sn21 z R) * ψ (sn21 z R) ^ 2) = (mol R).energy fun z => ψ (sn21 z R) := by
    simp only [Particles.energy, kinetic_eq, gradSqOf, pd_c h, pot_sn]; /-> ⊢ ∫ (z : Config 20), ∑ i, (∑ k, pd (unitOf i.castSucc k) ψ (sn21 z R) ^ 2) / (2 * 1) + (mol R).potential z * ψ (sn21 z R) ^ 2 = ∫ (x : Fin 20 → Space), ∑ x_1, (∑ x_2, pd (unitOf x_1.castSucc x_2) ψ (sn21 x R) ^ 2) / (2 * (mol R).mass x_1) + (mol R).potential x * ψ (sn21 x R) ^ 2 -/ rfl
  simp only [e] at f; refine ⟨f.1, ?_⟩
  --> f : Integrable (fun R => (mol R).energy fun z => ψ (sn21 z R)) volume ∧ … = ∫ (R : Space), (mol R).energy fun z => ψ (sn21 z R)
  --> ⊢ particles.energy ψ = (∫ (R : Space), (mol R).energy fun z => ψ (sn21 z R)) + (∫ (x : Config (20 + 1)), gradSqOf (Fin.last 20) ψ x) / (2 * 5496.92154)
  rw [← f.2, ← integral_div, ← integral_add i (by fun_prop)]
  --> ⊢ particles.energy ψ = ∫ (a : Config (20 + 1)), ∑ i, gradSqOf i.castSucc ψ a / (2 * 1) + particles.potential a * ψ a ^ 2 + gradSqOf (Fin.last 20) ψ a / (2 * 5496.92154)
  unfold Particles.energy; congr 1; ext x; rw [kinetic_eq, Fin.sum_univ_castSucc]; simp only [mass_c, mass_l]; /-> x : Fin 21 → Space  ⊢ ∑ x_1, gradSqOf x_1.castSucc ψ x / (2 * 1) + gradSqOf (Fin.last 20) ψ x / (2 * 5496.92154) + particles.potential x * ψ x ^ 2 = ∑ i, gradSqOf i.castSucc ψ x / (2 * 1) + particles.potential x * ψ x ^ 2 + gradSqOf (Fin.last 20) ψ x / (2 * 5496.92154) -/ ring
lemma sn_swap (z : Config 20) (R i j) : sn21 (z ∘ Equiv.swap i j) R = sn21 z R ∘ Equiv.swap i.castSucc j.castSucc := by
  funext k; induction k using Fin.lastCases
  --> ⊢ sn21 (z ∘ ⇑(Equiv.swap i j)) R (Fin.last 20) = (sn21 z R ∘ ⇑(Equiv.swap i.castSucc j.castSucc)) (Fin.last 20)
  · rw [Function.comp_apply, Equiv.swap_apply_of_ne_of_ne (Fin.castSucc_ne_last i).symm (Fin.castSucc_ne_last j).symm, sn_l, sn_l]
  --> ⊢ sn21 (z ∘ ⇑(Equiv.swap i j)) R i✝.castSucc = (sn21 z R ∘ ⇑(Equiv.swap i.castSucc j.castSucc)) i✝.castSucc
  · rw [Function.comp_apply, (Fin.castSucc_injective 20).swap_apply, sn_c, sn_c]; /-> ⊢ (z ∘ ⇑(Equiv.swap i j)) i✝ = z ((Equiv.swap i j) i✝) -/ rfl
lemma allowed_iff : particles.Allowed ψ ↔ ∀ R, Pauli 10 fun z => ψ (sn21 z R) := by
  constructor
  --> ⊢ particles.Allowed ψ → ∀ (R : Space), Pauli 10 fun z => ψ (sn21 z R)
  · intro h R i j a b z
    --> h : particles.Allowed ψ;  R : Space;  i j : Fin 20;  a : i ≠ j;  b : ↑i < 10 ↔ ↑j < 10
    --> z : Fin 20 → Space  ⊢ (fun z => ψ (sn21 z R)) (z ∘ ⇑(Equiv.swap i j)) = -(fun z => ψ (sn21 z R)) z
    simp only [sn_swap]; /-> ⊢ ψ (sn21 z R ∘ ⇑(Equiv.swap i.castSucc j.castSucc)) = -ψ (sn21 z R) -/ exact (h _ _ ((Fin.castSucc_injective 20).ne a) ((lab_c i j).2 b) _).trans (if_neg List.not_mem_nil)
  --> ⊢ (∀ (R : Space), Pauli 10 fun z => ψ (sn21 z R)) → particles.Allowed ψ
  · intro h i j a b x
    --> h : ∀ (R : Space), Pauli 10 fun z => ψ (sn21 z R);  i j : Fin 21;  a : i ≠ j
    --> b : ![0, 0, 0, 0, 0, 0, 0, 0, 0, 0, 1, 1, 1, 1, 1, 1, 1, 1, 1, 1, 2] i = ![0, 0, 0, 0, 0, 0, 0, 0, 0, 0, 1, 1, 1, 1, 1, 1, 1, 1, 1, 1, 2] j
    --> x : Fin 21 → Space
    --> ⊢ ψ (x ∘ ⇑(Equiv.swap i j)) = if ![0, 0, 0, 0, 0, 0, 0, 0, 0, 0, 1, 1, 1, 1, 1, 1, 1, 1, 1, 1, 2] i ∈ [] then ψ x else -ψ x
    obtain ⟨i, rfl⟩ := Fin.exists_castSucc_eq.2 (lab_l _ _ a b)
    --> i : Fin 20;  a : i.castSucc ≠ j;  b : … i.castSucc = …
    --> ⊢ ψ (x ∘ ⇑(Equiv.swap i.castSucc j)) = if … i.castSucc ∈ [] then ψ x else -ψ x
    obtain ⟨j, rfl⟩ := Fin.exists_castSucc_eq.2 (lab_l _ _ a.symm b.symm)
    --> j : Fin 20;  a : i.castSucc ≠ j.castSucc;  b : … = … j.castSucc
    --> ⊢ ψ (x ∘ ⇑(Equiv.swap i.castSucc j.castSucc)) = …
    obtain ⟨⟨z, R⟩, rfl⟩ : ∃ p : Config 20 × Space, sn21 p.1 p.2 = x := SE.surjective x
    --> ⊢ ψ (sn21 (z, R).1 (z, R).2 ∘ ⇑(Equiv.swap i.castSucc j.castSucc)) = if … then ψ (sn21 (z, R).1 (z, R).2) else -ψ (sn21 (z, R).1 (z, R).2)
    rw [if_neg List.not_mem_nil, ← sn_swap]; /-> ⊢ ψ (sn21 ((z, R).1 ∘ ⇑(Equiv.swap i j)) (z, R).2) = -ψ (sn21 (z, R).1 (z, R).2) -/ exact h R i j (fun e => a (e ▸ rfl)) ((lab_c i j).1 b) z
lemma lower_of {E} (h : ∀ R, (∀ a, R ≠ pt (nX a)) → ∀ ψ, (mol R).IsState ψ → E ≤ (mol R).energy ψ) : E ≤ quantity := by
  refine reg.le_groundEnergy_iff.2 fun ψ t a => ?_
  --> ψ : (Fin 21 → Space) → ℝ;  t : Test ψ;  a : particles.Allowed ψ
  --> ⊢ E * ∫ (x : Fin 21 → Space), ψ x ^ 2 ≤ particles.energy ψ
  obtain ⟨i, e⟩ := split t.trial t.differentiable
  --> i : Integrable (fun R => (mol R).energy fun z => ψ (sn21 z R)) volume
  --> e : particles.energy ψ = (∫ (R : Space), (mol R).energy fun z => ψ (sn21 z R)) + (∫ (x : Config (20 + 1)), gradSqOf (Fin.last 20) ψ x) / (2 * 5496.92154)
  obtain ⟨j, f⟩ := fub21 (f := fun x => ψ x ^ 2) (by fun_prop)
  --> j : Integrable (fun R => ∫ (z : Config 20), ψ (sn21 z R) ^ 2) volume
  --> f : ∫ (x : Config 21), ψ x ^ 2 = ∫ (R : Space) (z : Config 20), ψ (sn21 z R) ^ 2
  rw [e, f, ← integral_const_mul]
  --> ⊢ ∫ (a : Space), E * ∫ (z : Config 20), ψ (sn21 z a) ^ 2 ≤ (∫ (R : Space), (mol R).energy fun z => ψ (sn21 z R)) + (∫ (x : Config (20 + 1)), gradSqOf (Fin.last 20) ψ x) / (2 * 5496.92154)
  refine le_add_of_le_of_nonneg (integral_mono_ae (j.const_mul _) i ?_) (div_nonneg (integral_nonneg fun x => sum_nonneg fun _ _ => sq_nonneg _) (by norm_num))
  --> ⊢ (fun a => E * ∫ (z : Config 20), ψ (sn21 z a) ^ 2) ≤ᵐ[volume] fun R => (mol R).energy fun z => ψ (sn21 z R)
  filter_upwards [ae_all_iff.2 fun a => volume.ae_ne (pt (nX a))] with R hR
  --> R : Space;  hR : ∀ (i : ℕ), R ≠ pt (nX i)
  --> ⊢ E * ∫ (z : Config 20), ψ (sn21 z R) ^ 2 ≤ (mol R).energy fun z => ψ (sn21 z R)
  have r : Regular (mol R) := regular_molecule _ _ _
  refine r.le_groundEnergy_iff.1 (r.le_groundEnergy_iff_states.2 (h R hR)) _ ?_ (allowed_iff.1 a R)
  --> ⊢ Test fun z => ψ (sn21 z R)
  exact t.comp (A := fun z => SE (z, R)) ((Proper.equiv SE).comp (Proper.of_leftInverse (A := fun z : Config 20 => (z, R)) (by fun_prop) LipschitzWith.prod_fst fun _ => rfl)) (by fun_prop)
end My
end
end

-- Module Lo
def Lo.Facts : Prop :=
  (Numerics.psd (Numerics.«pn» (2 : ℕ)) fun «a» «b» : ℕ => ((Numerics.«kd» «a» «b») - (Numerics.«pS» «a» «b»))) ∧
  (((0 : ℝ) ≤ (-Numerics.«e0t»)) ∧ ((((Numerics.«al» (0 : ℕ)) + (Numerics.«al» (1 : ℕ))) + ((48 : ℝ) * Numerics.«yH»)) ≤ (1 : ℝ))) ∧
  True
section
noncomputable section
open QM Finset Real Numerics
set_option maxHeartbeats 1000000
namespace My
variable {u v : Fn}
lemma pS_eq (a b) : pS a b = ip (φ a) (φ b) := (ip_LL _ _ _).symm
lemma ip_PP (u) (hv : Trial v) : ip (PP u) v = ∑ a ∈ range (pn 2), ip (φ a) u * ip (φ a) v := ip_lc tφ hv
lemma QQ_le (F : Lo.Facts) (hu : Trial u) : ip (QQ u) (QQ u) ≤ ip u u := by
  have a := quad_le F.1 fun a => ip (φ a) u
  --> a : (quad (pn 2) pS fun a => ip (φ a) u) ≤ quad (pn 2) kd fun a => ip (φ a) u
  have b : ip (PP u) (PP u) = quad (pn 2) pS fun a => ip (φ a) u := (ip_q tφ tφ).trans (by simp only [← pS_eq])
  have c := ip_PP u hu
  --> c : ip (PP u) u = ∑ a ∈ range (pn 2), ip (φ a) u * ip (φ a) u
  rw [quad_kd1] at a; simp only [sq] at a
  --> a : (quad (pn 2) pS fun a => ip (φ a) u) ≤ ∑ x ∈ range (pn 2), ip (φ x) u * ip (φ x) u
  unfold QQ; rw [ip_sub2 hu (tPP u)]; /-> ⊢ ip u u - 2 * ip (PP u) u + ip (PP u) (PP u) ≤ ip u u -/ linarith [ip_nn (PP u)]
lemma QQ_sym (hu : Trial u) (hv : Trial v) : ip v (QQ u) = ip (QQ v) u := by
  unfold QQ; rw [ip_comm _ u, ip_sub hu (tPP u) hv, ip_sub hv (tPP v) hu, ip_comm _ (PP u), ip_comm _ (PP v), ip_PP _ hv, ip_PP _ hu, ip_comm]; /-> ⊢ ip u v - ∑ a ∈ range (pn 2), ip (φ a) u * ip (φ a) v = ip u v - ∑ a ∈ range (pn 2), ip (φ a) v * ip (φ a) u -/ simp only [mul_comm]
def χ (R : Space) (j : ℕ) (x : Space) : ℝ := L 3 (cs 1 j) (x - R)
lemma tχ (R j) : Trial (χ R j) := (tL _ _).comp (Proper.id.sub_const R)
lemma ip_sh (u v : Fn) (R) : ip u (fun x => v (x + R)) = ip (fun x => u (x - R)) v := by
  unfold ip; rw [← integral_sub_right_eq_self _ R]; simp
lemma shifted (S : Sc.Facts) (A : SA.Facts) (C : SC.Facts) (F : Ra.Facts) (R) (hu : Trial u) :
    pv (WW w2 R) u ≤ al 1 * T u u + (-e0t) * ip u u + ∑ j ∈ range (pn 4), lam j * ip (χ R j) u ^ 2 := by
  have t : Trial fun x => u (x + R) := hu.comp (Proper.id.add_const R)
  have a := stepC S A C t
  --> a : 0 ≤ (((al 1 * T (fun x => u (x + R)) fun x => u (x + R)) + pv (V 4) fun x => u (x + R)) + -e0t * ip (fun x => u (x + R)) fun x => u (x + R)) + ∑ j ∈ range (pn 4), lam j * (ip (L 3 (cs 1 j)) fun x => u (x + R)) ^ 2
  have b : T (fun x => u (x + R)) (fun x => u (x + R)) = T u u := by
    rw [T_self t, T_self hu, ← integral_add_right_eq_self (gradSq u) R]; /-> ⊢ (∫ (x : Space), gradSq (fun x => u (x + R)) x) / 2 = (∫ (x : Space), gradSq u (x + R) ∂volume) / 2 -/ simp only [gradSq, pd, fderiv_comp_add_right]
  have c : pv (V 4) (fun x => u (x + R)) = -pv (WW w2 R) u := by
    rw [pv, pv, ← integral_sub_right_eq_self _ R, ← integral_neg]; congr 1; ext x
    --> x : Space  ⊢ V 4 (x - R) * u (x - R + R) ^ 2 = -(WW w2 R x * u x ^ 2)
    rw [sub_add_cancel, ← neg_mul]; congr 1; simp only [V, L, WW, lc, ← sum_neg_distrib]
    --> ⊢ ∑ x_1 ∈ range (lln 4), gc (lof 4 + x_1) * g (lof 4 + x_1) (x - R) = ∑ x_1 ∈ range (lln 4), -(w2 x_1 * G (ga (lof 4 + x_1)) R x)
    refine sum_congr rfl fun j hj => ?_
    --> j : ℕ;  hj : j ∈ range (lln 4)
    --> ⊢ gc (lof 4 + j) * g (lof 4 + j) (x - R) = -(w2 j * G (ga (lof 4 + j)) R x)
    have : pt (gx (lof 4 + j)) = 0 := by ext k; /-> k : Fin 3  ⊢ (pt (gx (lof 4 + j))).ofLp k = WithLp.ofLp 0 k -/ simp [gx, (F.2.2.1.2.2 j (mem_range.1 hj)).1, nX]
    simp [g, G, this, w2]
  simp only [Nat.reduceMul, Nat.reduceAdd, b, c, ip_sh, sub_add_cancel] at a
  --> a : 0 ≤ al 1 * T u u + -pv (WW w2 R) u + -e0t * ip (fun x => u x) u + ∑ x ∈ range (pn 4), lam x * ip (fun x_1 => L 3 (cs 1 x) (x_1 - R)) u ^ 2
  unfold χ; /-> ⊢ pv (WW w2 R) u ≤ al 1 * T u u + -e0t * ip u u + ∑ j ∈ range (pn 4), lam j * ip (fun x => L 3 (cs 1 j) (x - R)) u ^ 2 -/ linarith
def Wm (R : Space) (a b : ℕ) : ℝ := ∫ x, WW w1 R x * (φ a x * φ b x)
lemma W_split (F : Ra.Facts) (R) (hu : Trial u) : pv (WW wc R) u ≤ pv (WW w2 R) (QQ u) + ∑ a ∈ range (pn 2), ∑ b ∈ range (pn 2), Wm R a b * (ip (φ a) u * ip (φ b) u) := by
  have e : ∑ a ∈ range (pn 2), ∑ b ∈ range (pn 2), Wm R a b * (ip (φ a) u * ip (φ b) u) = pv (WW w1 R) (PP u) := by
    simp only [pv, sq, PP, lc, sum_mul_sum]; simp only [mul_sum]
    --> ⊢ … = ∫ (x : Space), ∑ x_1 ∈ range (pn 2), ∑ i ∈ range (pn 2), WW w1 R x * (ip (φ x_1) u * φ x_1 x * (ip (φ i) u * φ i x))
    rw [integral_finsetSum _ fun _ _ => by fun_prop]; refine sum_congr rfl fun _ _ => ?_
    --> x✝¹ : ℕ;  x✝ : x✝¹ ∈ range (pn 2)
    --> ⊢ ∑ b ∈ range (pn 2), Wm R x✝¹ b * (ip (φ x✝¹) u * ip (φ b) u) = ∫ (a : Space), ∑ i ∈ range (pn 2), WW w1 R a * (ip (φ x✝¹) u * φ x✝¹ a * (ip (φ i) u * φ i a))
    rw [integral_finsetSum _ fun _ _ => by fun_prop]; refine sum_congr rfl fun _ _ => ?_
    --> x✝² : x✝³ ∈ range (pn 2)
    --> ⊢ Wm R x✝³ x✝¹ * (ip (φ x✝³) u * ip (φ x✝¹) u) = ∫ (a : Space), WW w1 R a * (ip (φ x✝³) u * φ x✝³ a * (ip (φ x✝¹) u * φ x✝¹ a))
    rw [Wm, ← integral_mul_const]; congr 1; ext x; /-> x : Space  ⊢ WW w1 R x * (φ x✝³ x * φ x✝¹ x) * (ip (φ x✝³) u * ip (φ x✝¹) u) = WW w1 R x * (ip (φ x✝³) u * φ x✝³ x * (ip (φ x✝¹) u * φ x✝¹ x)) -/ ring
  have tq := tQQ hu
  --> tq : Trial (QQ u)
  have q (x) : u x = QQ u x + PP u x := by simp [QQ]
  generalize QQ u = w at *
  --> w : Space → ℝ;  tq : Trial w;  q : ∀ (x : Space), u x = w x + PP u x
  --> ⊢ pv (WW wc R) u ≤ pv (WW w2 R) w + ∑ a ∈ range (pn 2), ∑ b ∈ range (pn 2), Wm R a b * (ip (φ a) u * ip (φ b) u)
  rw [e, pv, pv, pv, ← integral_add (by fun_prop) (by fun_prop)]
  --> ⊢ ∫ (x : Space), WW wc R x * u x ^ 2 ≤ ∫ (a : Space), WW w2 R a * w a ^ 2 + WW w1 R a * PP u a ^ 2
  refine integral_mono (by fun_prop) (by fun_prop) fun x => ?_
  --> x : Space  ⊢ WW wc R x * u x ^ 2 ≤ WW w2 R x * w x ^ 2 + WW w1 R x * PP u x ^ 2
  simp only [WW, lc, sum_mul, ← sum_add_distrib]; refine sum_le_sum fun t ht => ?_
  --> t : ℕ;  ht : t ∈ range (lln 4)
  --> ⊢ wc t * G (ga (lof 4 + t)) R x * u x ^ 2 ≤ w2 t * G (ga (lof 4 + t)) R x * w x ^ 2 + w1 t * G (ga (lof 4 + t)) R x * PP u x ^ 2
  obtain ⟨-, a, b⟩ := F.2.2.1.2.2 t (mem_range.1 ht)
  --> a : 0 < w1 t;  b : 0 < w2 t
  have c := G_pos (a := ga (lof 4 + t)) (P := R) x
  --> c : 0 < G (ga (lof 4 + t)) R x
  rw [← sub_nonneg, q x]; refine le_of_le_of_eq (b := G (ga (lof 4 + t)) R x * (w2 t * w x - w1 t * PP u x) ^ 2 / (w1 t + w2 t)) (by positivity) ?_
  --> ⊢ G (ga (lof 4 + t)) R x * (w2 t * w x - w1 t * PP u x) ^ 2 / (w1 t + w2 t) = … - wc t * G (ga (lof 4 + t)) R x * (w x + PP u x) ^ 2
  unfold wc; field_simp; /-> ⊢ (w2 t * w x - w1 t * PP u x) ^ 2 = (w1 t + w2 t) * (w2 t * w x ^ 2 + w1 t * PP u x ^ 2) - w2 t * w1 t * (w x + PP u x) ^ 2 -/ ring
lemma sum4 {A B : Finset ℕ} (f : ℕ → ℕ → ℕ → ℕ → ℝ) : ∑ a ∈ A, ∑ b ∈ A, ∑ i ∈ B, ∑ j ∈ B, f a b i j = ∑ i ∈ B, ∑ j ∈ B, ∑ a ∈ A, ∑ b ∈ A, f a b i j := by
  simpa only [sum_product] using sum_comm (s := A ×ˢ A) (t := B ×ˢ B) (f := fun p q => f p.1 p.2 q.1 q.2)
lemma W_tr (F : Ga.Facts) (S : Sc.Facts) (R) : 2 * ∑ a ∈ range (pn 2), ∑ b ∈ range (pn 2), Wm R a b * ip (φ a) (φ b) ≤ sB 4 + V 6 R := by
  have s := scan S 4 (by omega) R; rw [SS_4] at s
  --> s : -V 6 R + ∑ t ∈ range (lln 4), ∑ k ∈ range npp, tc t k * G (ta t k) (pt (gp (lof 10 + pa k) (lof 10 + pb k))) R ≤ sB 4
  have d (x) : ∑ a ∈ range (pn 2), ∑ b ∈ range (pn 2), φ a x * φ b x * pS a b = lc npp (fun k => pD k * gk (lof 10 + pa k) (lof 10 + pb k)) (fun k => G (pe k) (pt (gp (lof 10 + pa k) (lof 10 + pb k)))) x := by
    simp only [lc, pe, mul_assoc (pD _), ← g_mul]; simp only [φ, LL_mul, sum_product, pD, sum_mul]
    --> ⊢ ∑ x_1 ∈ range (pn 2), ∑ x_2 ∈ range (pn 2), ∑ x_3 ∈ range (lln 10), ∑ i ∈ range (lln 10), cp x_1 x_3 * cp x_2 i * (g (lof 10 + x_3) x * g (lof 10 + i) x) * pS x_1 x_2 = ∑ i ∈ range npp, ∑ x_1 ∈ range (lln 10), ∑ i_1 ∈ range (lln 10), (if pid x_1 i_1 = i then ∑ a ∈ range (pn 2), ∑ b ∈ range (pn 2), cp a x_1 * cp b i_1 * pS a b else 0) * (g (lof 10 + pa i) x * g (lof 10 + pb i) x)
    rw [sum4, sum_comm (s := range npp)]; refine sum_congr rfl fun i hi => ?_
    --> i : ℕ;  hi : i ∈ range (lln 10)
    --> ⊢ ∑ j ∈ range (lln 10), ∑ a ∈ range (pn 2), ∑ b ∈ range (pn 2), cp a i * cp b j * (g (lof 10 + i) x * g (lof 10 + j) x) * pS a b = ∑ x_1 ∈ range npp, ∑ i_1 ∈ range (lln 10), (if pid i i_1 = x_1 then ∑ a ∈ range (pn 2), ∑ b ∈ range (pn 2), cp a i * cp b i_1 * pS a b else 0) * (g (lof 10 + pa x_1) x * g (lof 10 + pb x_1) x)
    rw [sum_comm (s := range npp)]; refine sum_congr rfl fun j hj => ?_
    --> j : ℕ;  hj : j ∈ range (lln 10)
    --> ⊢ … = ∑ x_1 ∈ range npp, (if pid i j = x_1 then ∑ a ∈ range (pn 2), ∑ b ∈ range (pn 2), cp a i * cp b j * pS a b else 0) * …
    obtain ⟨p, q⟩ := pack F (l := 2) (by omega) (mem_range.1 hi) (mem_range.1 hj) (lof 10) x
    --> p : pid i j < tri (lln (2 + 8))
    --> q : g (lof 10 + i) x * g (lof 10 + j) x = g (lof 10 + pa (pid i j)) x * g (lof 10 + pb (pid i j)) x
    simp only [ite_mul, zero_mul, sum_ite_eq]; rw [if_pos (show pid i j ∈ range npp from mem_range.2 p), ← q]; simp only [sum_mul]
    --> ⊢ … = ∑ x_1 ∈ range (pn 2), ∑ i_1 ∈ range (pn 2), cp x_1 i * cp i_1 j * pS x_1 i_1 * (g (lof 10 + i) x * g (lof 10 + j) x)
    exact sum_congr rfl fun _ _ => sum_congr rfl fun _ _ => by ring
  have e : ∑ a ∈ range (pn 2), ∑ b ∈ range (pn 2), Wm R a b * ip (φ a) (φ b) = ip (WW w1 R) fun x => ∑ a ∈ range (pn 2), ∑ b ∈ range (pn 2), φ a x * φ b x * pS a b := by
    simp only [← pS_eq]; simp only [ip, mul_sum]
    --> ⊢ ∑ x ∈ range (pn 2), ∑ x_1 ∈ range (pn 2), Wm R x x_1 * pS x x_1 = ∫ (x : Space), ∑ x_1 ∈ range (pn 2), ∑ i ∈ range (pn 2), WW w1 R x * (φ x_1 x * φ i x * pS x_1 i)
    rw [integral_finsetSum _ fun _ _ => by fun_prop]; refine sum_congr rfl fun _ _ => ?_
    --> x✝¹ : ℕ;  x✝ : x✝¹ ∈ range (pn 2)
    --> ⊢ ∑ x ∈ range (pn 2), Wm R x✝¹ x * pS x✝¹ x = ∫ (a : Space), ∑ i ∈ range (pn 2), WW w1 R a * (φ x✝¹ a * φ i a * pS x✝¹ i)
    rw [integral_finsetSum _ fun _ _ => by fun_prop]; refine sum_congr rfl fun _ _ => ?_
    --> x✝² : x✝³ ∈ range (pn 2)
    --> ⊢ Wm R x✝³ x✝¹ * pS x✝³ x✝¹ = ∫ (a : Space), WW w1 R a * (φ x✝³ a * φ x✝¹ a * pS x✝³ x✝¹)
    rw [Wm, ← integral_mul_const]; /-> ⊢ ∫ (a : Space), WW w1 R a * (φ x✝³ a * φ x✝¹ a) * pS x✝³ x✝¹ = … -/ simp only [mul_assoc]
  rw [e]; simp only [d]; unfold WW; rw [ip_ll (fun _ => tG (ga_pos _)) fun _ => tG (pe_pos _)]
  --> ⊢ 2 * ∑ i ∈ range (lln 4), w1 i * ∑ j ∈ range npp, pD j * gk (lof 10 + pa j) (lof 10 + pb j) * ip (G (ga (lof 4 + i)) R) (G (pe j) (pt (gp (lof 10 + pa j) (lof 10 + pb j)))) ≤ sB 4 + V 6 R
  refine le_trans (le_of_eq ?_) (neg_add_le_iff_le_add'.1 s)
  --> ⊢ … = ∑ t ∈ range (lln 4), ∑ k ∈ range npp, tc t k * G (ta t k) (pt (gp (lof 10 + pa k) (lof 10 + pb k))) R
  simp only [mul_sum]; refine sum_congr rfl fun _ _ => sum_congr rfl fun _ _ => ?_
  --> x✝³ : ℕ;  x✝² : x✝³ ∈ range (lln 4);  x✝¹ : ℕ;  x✝ : x✝¹ ∈ range npp
  --> ⊢ 2 * (w1 x✝³ * (pD x✝¹ * gk (lof 10 + pa x✝¹) (lof 10 + pb x✝¹) * ip (G (ga (lof 4 + x✝³)) R) (G (pe x✝¹) (pt (gp (lof 10 + pa x✝¹) (lof 10 + pb x✝¹)))))) = tc x✝³ x✝¹ * G (ta x✝³ x✝¹) (pt (gp (lof 10 + pa x✝¹) (lof 10 + pb x✝¹))) R
  rw [ip_GG (ga_pos _) (pe_pos _)]; simp only [tc, ta, fov, G, cpi]; /-> ⊢ 2 * (w1 x✝³ * (… * (cub (π / (ga (lof 4 + x✝³) + pe x✝¹)) * rexp (-(ga (lof 4 + x✝³) * pe x✝¹ / (ga (lof 4 + x✝³) + pe x✝¹)) * ‖R - pt …‖ ^ 2)))) = 2 * w1 x✝³ * pD x✝¹ * gk (lof 10 + pa x✝¹) (lof 10 + pb x✝¹) * cub (π / (ga (lof 4 + x✝³) + pe x✝¹)) * rexp (-(ga (lof 4 + x✝³) * pe x✝¹ / (ga (lof 4 + x✝³) + pe x✝¹)) * ‖R - pt …‖ ^ 2) -/ ring
def vR (R x : Space) : ℝ := V 1 x - WW wc R x - yH * (∑ a ∈ range 5, 1 / ‖x - NX a‖ ^ 2 + 1 / ‖x - R‖ ^ 2)
@[fun_prop] lemma wvR (R) : Weight (vR R) := by unfold vR; /-> ⊢ Weight fun x => V 1 x - WW wc R x - yH * (∑ a ∈ range 5, 1 / ‖x - NX a‖ ^ 2 + 1 / ‖x - R‖ ^ 2) -/ fun_prop
lemma oneb (S : Sc.Facts) (A : SA.Facts) (C : SC.Facts) (B : SB.Facts) (F : Ra.Facts) (O : Lo.Facts) (R) (hu : Test u) :
    (e0 - (-e0t)) * (∫ x, u x ^ 2) + ∑ a ∈ range MM, ∑ b ∈ range MM, hS a b * (ip (Φ a) u * ip (Φ b) u) ≤
    (∫ x, 1 * gradSq u x) / 2 + pv (vR R) u + ∑ a ∈ range (pn 2), ∑ b ∈ range (pn 2), Wm R a b * (ip (φ a) u * ip (φ b) u) + ∑ j ∈ range (pn 4), lam j * (ip (QQ (χ R j)) u * ip (QQ (χ R j)) u) := by
  have t := hu.trial
  --> t : Trial u
  have a := stepB S A B t
  --> a : e0 * ip u u + ∑ a ∈ range MM, ∑ b ∈ range MM, hS a b * (ip (Φ a) u * ip (Φ b) u) + al 1 * T (QQ u) (QQ u) ≤ (al 0 + al 1) * T u u + pv (V 1) u
  have b := W_split F R t
  --> b : pv (WW wc R) u ≤ pv (WW w2 R) (QQ u) + ∑ a ∈ range (pn 2), ∑ b ∈ range (pn 2), Wm R a b * (ip (φ a) u * ip (φ b) u)
  have c := shifted S A C F R (tQQ t)
  --> c : pv (WW w2 R) (QQ u) ≤ al 1 * T (QQ u) (QQ u) + -e0t * ip (QQ u) (QQ u) + ∑ j ∈ range (pn 4), lam j * ip (χ R j) (QQ u) ^ 2
  simp only [QQ_sym t (tχ _ _), sq] at c
  --> c : pv (WW w2 R) (QQ u) ≤ … + ∑ x ∈ range (pn 4), lam x * (ip (QQ (χ R x)) u * ip (QQ (χ R x)) u)
  have d := mul_le_mul_of_nonneg_left (QQ_le O t) O.2.1.1
  --> d : -e0t * ip (QQ u) (QQ u) ≤ -e0t * ip u u
  have e : pv (vR R) u = pv (V 1) u - pv (WW wc R) u - yH * (∑ a ∈ range 5, (∫ x, 1 / ‖x - NX a‖ ^ 2 * u x ^ 2) + ∫ x, 1 / ‖x - R‖ ^ 2 * u x ^ 2) := by
    simp only [pv, vR, sub_mul, mul_assoc, add_mul, sum_mul]
    --> ⊢ ∫ (x : Space), V 1 x * u x ^ 2 - WW wc R x * u x ^ 2 - yH * (∑ i ∈ range 5, 1 / ‖x - NX i‖ ^ 2 * u x ^ 2 + 1 / ‖x - R‖ ^ 2 * u x ^ 2) = ((∫ (x : Space), V 1 x * u x ^ 2) - ∫ (x : Space), WW wc R x * u x ^ 2) - …
    rw [integral_sub (by fun_prop) (by fun_prop), integral_sub (by fun_prop) (by fun_prop), integral_const_mul, integral_add (by fun_prop) (by fun_prop), integral_finsetSum _ fun _ _ => by fun_prop]
  have h := mul_le_mul_of_nonneg_left (add_le_add (sum_le_sum (s := range 5) fun a _ => hardy hu (NX a)) (hardy hu R)) (show 0 ≤ yH from (exp_pos _).le)
  --> h : yH * ((∑ i ∈ range 5, ∫ (x : Space), 1 / ‖x - NX i‖ ^ 2 * u x ^ 2) + ∫ (x : Space), 1 / ‖x - R‖ ^ 2 * u x ^ 2) ≤ yH * ((∑ i ∈ range 5, 4 * ∫ (x : Space), gradSq u x) + 4 * ∫ (x : Space), gradSq u x)
  have k := mul_le_mul_of_nonneg_right O.2.1.2 (show 0 ≤ ∫ x, gradSq u x from integral_nonneg fun _ => sum_nonneg fun _ _ => sq_nonneg _)
  --> k : (al 0 + al 1 + 48 * yH) * ∫ (x : Space), gradSq u x ≤ 1 * ∫ (x : Space), gradSq u x
  simp only [one_mul, ← ip_self, sum_const, card_range, nsmul_eq_mul, Nat.cast_ofNat] at h ⊢
  --> h : … ≤ yH * (5 * (4 * ∫ (x : Space), gradSq u x) + 4 * ∫ (x : Space), gradSq u x)
  --> ⊢ (e0 - -e0t) * ip u u + … ≤ (∫ (x : Space), gradSq u x) / 2 + pv (vR R) u + … + …
  rw [T_self t] at a; /-> a : … ≤ (al 0 + al 1) * ((∫ (x : Space), gradSq u x) / 2) + pv (V 1) u -/ linarith
lemma ptw (F : Ra.Facts) {R} (hR : ∀ a, R ≠ NX a) : ∀ᵐ z : Config 20, lC + V 6 R + ∑ i, vR R (z i) + ∑ i, ∑ j ∈ Iio i, WB (z i - z j) ≤ (mol R).potential z := by
  filter_upwards [ae_distinct, ae_all_iff.2 fun i => ae_particle (volume.ae_ne R) i, ae_all_iff.2 fun i => ae_particle (ae_all_iff.2 fun a => volume.ae_ne (NX a)) i] with z h1 h2 h3
  --> z : Config 20;  h1 : ∀ (i j : Fin 20), i ≠ j → z i ≠ z j;  h2 : ∀ (i : Fin 20), z i ≠ R
  --> h3 : ∀ (i : Fin 20) (i_1 : ℕ), z i ≠ NX i_1
  have o := onsager_clouds z (w := fun _ => se) (fun _ => exp_pos _) (range 5 ×ˢ range 3).insertNone (fun a => a.elim 1 fun p => hq p.1 p.2) (fun a => a.elim R fun p => NX p.1) (v := fun a => a.elim st fun p => hv p.1 p.2) (fun a _ => by cases a <;> exact exp_pos _)
  simp only [sum_insertNone, sum_product, Option.elim, one_mul, mul_one, sum_add_distrib, sum_sub_distrib, sub_self, norm_zero] at o
  have j : hJ = ∑ a ∈ range 5, ∑ j ∈ range 3, ∑ b ∈ range 5, ∑ k ∈ range 3, hq a j * softCoulomb (1 / √(hv a j + hv b k)) ‖NX a - NX b‖ * hq b k := by
    simp only [softCoulomb_eq_boys, NX, pt_d]; /-> ⊢ hJ = ∑ x ∈ range 5, ∑ x_1 ∈ range 3, ∑ x_2 ∈ range 5, ∑ x_3 ∈ range 3, hq x x_1 * (2 * (1 / √(hv x x_1 + hv x_2 x_3)) / √π * boys 0 ((1 / √(hv x x_1 + hv x_2 x_3)) ^ 2 * sq3 (nX x 0 - nX x_2 0) (nX x 1 - nX x_2 1) (nX x 2 - nX x_2 2))) * hq x_2 x_3 -/ rfl
  have j0 : fso (st + st) 0 = softCoulomb (1 / √(st + st)) 0 := by simp [softCoulomb_eq_boys, fso]
  rw [← j, ← j0] at o
  simp only [add_comm (hv _ _) st, norm_sub_rev (NX _) R, mul_comm _ (hq _ _)] at o
  have a := sum_le_sum (s := univ) fun i _ => radV F (h3 i)
  --> a : ∑ i, ∑ a ∈ range 5, rB a ≤ ∑ i, (∑ a ∈ range 5, yH / ‖z i - NX a‖ ^ 2 + -Vn (z i) + Hp se (z i) + -V 1 (z i))
  have b := sum_le_sum (s := univ) fun i _ => radW F (h2 i)
  --> b : ∑ i, rB 10 ≤ ∑ i, (yH / ‖z i - R‖ ^ 2 + -1 / ‖z i - R‖ + softCoulomb (1 / √(se + st)) ‖z i - R‖ + WW wc R (z i))
  have c := sum_le_sum (s := univ) fun i _ => sum_le_sum (s := Iio i) fun j hj => (show WB (z i - z j) + softCoulomb (1 / √(se + se)) ‖z i - z j‖ ≤ 1 / ‖z i - z j‖ + pr 6 by
    obtain ⟨p, q⟩ := radR F (sub_ne_zero.2 (h1 i j (mem_Iio.1 hj).ne')); /-> p : 1e-4 ≤ Rf (z i - z j);  q : (Rf (z i - z j))⁻¹ + softCoulomb (1 / √(se + se)) ‖z i - z j‖ ≤ 1 / ‖z i - z j‖ + pr 6 -/ rwa [WB, max_eq_left p])
  --> c : ∑ i, ∑ i_1 < i, (WB (z i - z i_1) + softCoulomb (1 / √(se + se)) ‖z i - z i_1‖) ≤ ∑ i, ∑ i_1 < i, (1 / ‖z i - z i_1‖ + pr 6)
  have d := radT F hR
  --> d : ∑ a ∈ range 5, rB (a + 5) ≤ Vn R + -Hp st R + -V 6 R
  have n : ∑ i : Fin 20, ∑ j ∈ Iio i, pr 6 = 190 * pr 6 := by
    simp only [sum_const, ← sum_smul]; rw [show ∑ i : Fin 20, #(Iio i) = 190 by decide +kernel]; /-> ⊢ 190 • pr 6 = 190 * pr 6 -/ simp
  simp only [sum_add_distrib, n] at c
  --> c : ∑ x, ∑ x_1 < x, WB (z x - z x_1) + ∑ x, ∑ x_1 < x, softCoulomb (1 / √(se + se)) ‖z x - z x_1‖ ≤ ∑ x, ∑ x_1 < x, 1 / ‖z x - z x_1‖ + 190 * pr 6
  rw [mol_pot, lC]
  --> ⊢ Enn - hJ / 2 - fso (st + st) 0 / 2 - 20 / √(2 * π * se) - 190 * pr 6 + 20 * (∑ a ∈ range 5, rB a + rB 10) + ∑ a ∈ range 5, rB (a + 5) + V 6 R + ∑ i, vR R (z i) + ∑ i, ∑ j < i, WB (z i - z j) ≤ ∑ i, (∑ j < i, 1 / ‖z i - z j‖ - (1 / ‖z i - R‖ + ∑ a ∈ range 5, nZ a / ‖z i - pt (nX a)‖)) + (∑ a ∈ range 5, nZ a / ‖R - pt (nX a)‖ + Enn)
  simp only [vR, Vn, Hp, NX, mul_add, mul_sum, mul_one_div, neg_div, sum_add_distrib, sum_sub_distrib, sum_neg_distrib, sum_const, card_univ, Fintype.card_fin, nsmul_eq_mul, Nat.cast_ofNat] at a b d o ⊢
  --> d : ∑ a ∈ range 5, rB (a + 5) ≤ ∑ a ∈ range 5, nZ a / ‖R - pt (nX a)‖ + -∑ a ∈ range 5, ∑ j ∈ range 3, hq a j * softCoulomb (1 / √(st + hv a j)) ‖R - pt (nX a)‖ + -V 6 R
  --> a : ∑ i ∈ range 5, 20 * rB i ≤ ∑ x, ∑ a ∈ range 5, yH / ‖z x - pt (nX a)‖ ^ 2 + -∑ x, ∑ a ∈ range 5, nZ a / ‖z x - pt (nX a)‖ + ∑ x, ∑ a ∈ range 5, ∑ j ∈ range 3, hq a j * softCoulomb (1 / √(se + hv a j)) ‖z x - pt (nX a)‖ + -∑ x, V 1 (z x)
  --> b : 20 * rB 10 ≤ ∑ x, yH / ‖z x - R‖ ^ 2 + -∑ x, 1 / ‖z x - R‖ + ∑ x, softCoulomb (1 / √(se + st)) ‖z x - R‖ + ∑ x, WW wc R (z x)
  --> ⊢ … + (∑ i ∈ range 5, 20 * rB i + 20 * rB 10) + ∑ a ∈ range 5, rB (a + 5) + V 6 R + (∑ x, V 1 (z x) - ∑ x, WW wc R (z x) - (∑ x, ∑ x_1 ∈ range 5, yH / ‖z x - pt (nX x_1)‖ ^ 2 + ∑ x, yH / ‖z x - R‖ ^ 2)) + ∑ i, ∑ j < i, WB (z i - z j) ≤ ∑ x, ∑ j < x, 1 / ‖z x - z j‖ - (∑ x, 1 / ‖z x - R‖ + ∑ x, ∑ a ∈ range 5, nZ a / ‖z x - pt (nX a)‖) + …
  linarith
lemma lower (G : Ga.Facts) (S : Sc.Facts) (A : SA.Facts) (C : SC.Facts) (B : SB.Facts) (F : Ra.Facts) (Z : Bz.Facts) (O : Lo.Facts) : lB ≤ quantity := by
  refine lower_of fun R hR ψ ⟨p1, p2, hP, h1⟩ => ?_
  --> R : Space;  hR : ∀ (a : ℕ), R ≠ pt (nX a);  ψ : (Fin 20 → Space) → ℝ;  x✝ : (mol R).IsState ψ
  --> p1 : ContDiff ℝ (↑⊤) ψ;  p2 : HasCompactSupport ψ;  hP : (mol R).Allowed ψ
  --> h1 : ∫ (x : Fin 20 → Space), ψ x ^ 2 = 1  ⊢ lB ≤ (mol R).energy ψ
  have t : Test ψ := ⟨p1, p2⟩
  have r := t.rapid
  --> r : Rapid ψ
  have w : Weight (mol R).potential := Weight.molecule _ _
  have tq (j) := tQQ (tχ R j)
  --> tq : ∀ (j : ℕ), Trial (QQ (χ R j))
  have a (i : Fin 20) := Slice.Lifts.le ((((Slice.one i).lifts_sq r).const_mul (e0 - (-e0t))).add (.sum (range MM) fun a _ => .sum (range MM) fun b _ => ((Slice.one i).lifts_overlaps r (tΦ a).weight (tΦ b).weight).const_mul (hS a b)))
    (((((lifts_gradSq t i (Weight.const 1)).div_const 2).add ((Slice.one i).lifts_mean r (wvR R))).add (.sum (range (pn 2)) fun a _ => .sum (range (pn 2)) fun b _ => ((Slice.one i).lifts_overlaps r (tφ a).weight (tφ b).weight).const_mul (Wm R a b))).add
      (.sum (range (pn 4)) fun j _ => ((Slice.one i).lifts_overlaps r (tq j).weight (tq j).weight).const_mul (lam j))) fun x => oneb S A C B F O R ((Slice.one i).test t x)
  --> a : ∀ (i : Fin 20), ((e0 - -e0t) * ∫ (x : Config 20), ψ x ^ 2) + ∑ a ∈ range MM, ∑ a_1 ∈ range MM, hS a a_1 * (Slice.one i).rdm ψ (Φ a) (Φ a_1) ≤ ((∫ (x : Config 20), 1 * gradSqOf i ψ x) / 2 + ∫ (x : Config 20), vR R ((Slice.one i).get x) * ψ x ^ 2) + ∑ a ∈ range (pn 2), ∑ a_1 ∈ range (pn 2), Wm R a a_1 * (Slice.one i).rdm ψ (φ a) (φ a_1) + ∑ a ∈ range (pn 4), lam a * (Slice.one i).rdm ψ (QQ (χ R a)) (QQ (χ R a))
  replace a := sum_le_sum (s := univ) fun i _ => a i
  --> a : ∑ i, (… + …) ≤ ∑ i, (… + …)
  simp only [Slice.one_rdm, Slice.one_get, one_mul, h1, sum_add_distrib, sum_const, card_univ, Fintype.card_fin, nsmul_eq_mul, Nat.cast_ofNat] at a
  --> a : 20 * ((e0 - -e0t) * 1) + ∑ x, ∑ x_1 ∈ range MM, ∑ x_2 ∈ range MM, hS x_1 x_2 * rdm₁ ψ x (Φ x_1) (Φ x_2) ≤ (∑ x, (∫ (x_1 : Config 20), gradSqOf x ψ x_1) / 2 + ∑ x, ∫ (x_1 : Config 20), vR R (x_1 x) * ψ x_1 ^ 2) + ∑ x, ∑ x_1 ∈ range (pn 2), ∑ x_2 ∈ range (pn 2), Wm R x_1 x_2 * rdm₁ ψ x (φ x_1) (φ x_2) + ∑ x, ∑ x_1 ∈ range (pn 4), lam x_1 * rdm₁ ψ x (QQ (χ R x_1)) (QQ (χ R x_1))
  have sp (f h : Fn) : ∑ i, rdm₁ ψ i f h = spinRdm₁ 10 ψ 0 f h + spinRdm₁ 10 ψ 1 f h := by rw [sum_by_spin 10, sum_range_succ, sum_range_one]; /-> ⊢ ∑ i with spin 10 i = 0, rdm₁ ψ i f h + ∑ i with spin 10 i = 1, rdm₁ ψ i f h = … -/ rfl
  have b : ∑ i, ∑ j ∈ range (pn 4), lam j * rdm₁ ψ i (QQ (χ R j)) (QQ (χ R j)) ≤ 2 * ∑ j ∈ range (pn 4), lam j * xS j := by
    rw [sum_comm, mul_sum]; refine sum_le_sum fun j hj => ?_
    --> j : ℕ;  hj : j ∈ range (pn 4)  ⊢ ∑ x, lam j * rdm₁ ψ x (QQ (χ R j)) (QQ (χ R j)) ≤ 2 * (lam j * xS j)
    rw [← mul_sum, sp, mul_left_comm]; refine mul_le_mul_of_nonneg_left ?_ (C.1.2 j (mem_range.1 hj))
    --> ⊢ spinRdm₁ 10 ψ 0 (QQ (χ R j)) (QQ (χ R j)) + spinRdm₁ 10 ψ 1 (QQ (χ R j)) (QQ (χ R j)) ≤ 2 * xS j
    have x (s) := spinRdm₁_le s hP r (tq j).rapid
    --> x : ∀ (s : ℕ), spinRdm₁ 10 ψ s (QQ (χ R j)) (QQ (χ R j)) ≤ (∫ (y : Space), QQ (χ R j) y ^ 2) * ∫ (x : Config 20), ψ x ^ 2
    simp only [h1, ← ip_self] at x
    --> x : ∀ (s : ℕ), spinRdm₁ 10 ψ s (QQ (χ R j)) (QQ (χ R j)) ≤ ip (QQ (χ R j)) (QQ (χ R j)) * 1
    have y : ip (χ R j) (χ R j) = xS j := (integral_sub_right_eq_self (fun x => L 3 (cs 1 j) x * L 3 (cs 1 j) x) R).trans (ip_LL _ _ _)
    linarith [x 0, x 1, QQ_le O (tχ R j)]
  have c : ∑ i, ∑ a ∈ range (pn 2), ∑ b ∈ range (pn 2), Wm R a b * rdm₁ ψ i (φ a) (φ b) ≤ sB 4 + V 6 R := by
    have p : psd (pn 2) (Wm R) := psd_moments (fun x => sum_nonneg fun j hj => (mul_pos (F.2.2.1.2.2 j (mem_range.1 hj)).2.1 (G_pos _)).le) fun _ _ _ _ => by fun_prop
    have x (s) := (sum_spinRdm₁_mem s hP r (fun a _ => (tφ a).rapid) p).2
    --> x : ∀ (s : ℕ), ∑ a ∈ range (pn 2), ∑ b ∈ range (pn 2), Wm R a b * spinRdm₁ 10 ψ s (φ a) (φ b) ≤ (∑ a ∈ range (pn 2), ∑ b ∈ range (pn 2), Wm R a b * ∫ (y : Space), φ a y * φ b y) * ∫ (x : Config 20), ψ x ^ 2
    have y := W_tr G S R
    --> y : 2 * ∑ a ∈ range (pn 2), ∑ b ∈ range (pn 2), Wm R a b * ip (φ a) (φ b) ≤ sB 4 + V 6 R
    rw [sum_comm]; simp only [sum_comm (s := (univ : Finset (Fin 20))), ← mul_sum, sp, mul_add, sum_add_distrib, h1, ip] at x y ⊢
    --> y : 2 * ∑ a ∈ range (pn 2), ∑ b ∈ range (pn 2), Wm R a b * ∫ (x : Space), φ a x * φ b x ≤ sB 4 + V 6 R
    --> x : ∀ (s : ℕ), … ≤ … * 1
    --> ⊢ ∑ x ∈ range (pn 2), ∑ x_1 ∈ range (pn 2), Wm R x x_1 * spinRdm₁ 10 ψ 0 (φ x) (φ x_1) + ∑ x ∈ range (pn 2), ∑ x_1 ∈ range (pn 2), Wm R x x_1 * spinRdm₁ 10 ψ 1 (φ x) (φ x_1) ≤ sB 4 + V 6 R
    linarith [x 0, x 1]
  have i0 : Integrable fun x => (lC + V 6 R) * ψ x ^ 2 := by fun_prop
  have i1 (i) : Integrable fun x : Config 20 => vR R (x i) * ψ x ^ 2 := by have := wvR R; generalize vR R = v at this; /-> v : Space → ℝ;  this : Weight v  ⊢ Integrable (fun x => v (x i) * ψ x ^ 2) volume -/ fun_prop
  have i2 (i j) : Integrable fun x : Config 20 => WB (x i - x j) * ψ x ^ 2 := (Rapid.slow_mul (by fun_prop) (slow_W2 i j)).integrable
  have i3 (i) := integrable_finsetSum (Iio i) fun j _ => i2 i j
  --> i3 : ∀ (i : Fin 20), Integrable (fun a => ∑ i_1 < i, WB (a i - a i_1) * ψ a ^ 2) volume
  have i4 := integrable_finsetSum univ fun i _ => i3 i
  --> i4 : Integrable (fun a => ∑ i, ∑ i_1 < i, WB (a i - a i_1) * ψ a ^ 2) volume
  have i5 := integrable_finsetSum univ fun i _ => i1 i
  --> i5 : Integrable (fun a => ∑ i, vR R (a i) * ψ a ^ 2) volume
  have d := integral_mono_ae (g := fun x => (mol R).potential x * ψ x ^ 2) ((i0.fun_add i5).fun_add i4) (by fun_prop) ((ptw F hR).mono fun x h => by
    --> x : Config 20;  h : lC + V 6 R + ∑ i, vR R (x i) + ∑ i, ∑ j < i, WB (x i - x j) ≤ (mol R).potential x
    --> ⊢ (fun i => (lC + V 6 R) * ψ i ^ 2 + ∑ i_1, vR R (i i_1) * ψ i ^ 2 + ∑ i_1, ∑ i_2 < i_1, WB (i i_1 - i i_2) * ψ i ^ 2) x ≤ (fun x => (mol R).potential x * ψ x ^ 2) x
    simp only [← sum_mul, ← add_mul]; /-> ⊢ (lC + V 6 R + ∑ i, vR R (x i) + ∑ i, ∑ i_1 < i, WB (x i - x i_1)) * ψ x ^ 2 ≤ (mol R).potential x * ψ x ^ 2 -/ exact mul_le_mul_of_nonneg_right h (sq_nonneg _))
  --> d : ∫ (x : Fin 20 → Space), (lC + V 6 R) * ψ x ^ 2 + ∑ i, vR R (x i) * ψ x ^ 2 + ∑ i, ∑ i_1 < i, WB (x i - x i_1) * ψ x ^ 2 ≤ ∫ (x : Fin 20 → Space), (mol R).potential x * ψ x ^ 2
  rw [integral_add (i0.fun_add i5) i4, integral_add i0 i5, integral_const_mul, h1, integral_finsetSum _ fun i _ => i1 i, integral_finsetSum _ fun i _ => i3 i] at d
  --> d : ((lC + V 6 R) * 1 + ∑ i, ∫ (a : Config 20), vR R (a i) * ψ a ^ 2) + ∑ i, ∫ (a : Config 20), ∑ i_1 < i, WB (a i - a i_1) * ψ a ^ 2 ≤ …
  simp only [integral_finsetSum _ fun j _ => i2 _ j] at d
  --> d : … + ∑ x, ∑ i < x, ∫ (a : Config 20), WB (a x - a i) * ψ a ^ 2 ≤ …
  rw [energy_eq w t.trial, lB]; simp only [show ∀ i, (mol R).mass i = 1 from fun _ => rfl, mul_one]
  --> ⊢ lC + 20 * (e0 - -e0t) - cS - sB 4 - 2 * ∑ j ∈ range (pn 4), lam j * xS j ≤ ∑ x, (∫ (x_1 : Config 20), gradSqOf x ψ x_1) / 2 + ∫ (x : Fin 20 → Space), (mol R).potential x * ψ x ^ 2
  linarith [two G F Z t hP h1]
end My
end
end

-- Module Up
def Up.Facts : Prop :=
  (∀ «i» : ℕ, «i» < (10 : ℕ) → ((0 : ℝ) < (Numerics.«uW» «i» «i»))) ∧
  ((0 : ℝ) < (Numerics.«gov» (Numerics.«lof» (11 : ℕ)) (Numerics.«lof» (11 : ℕ)))) ∧
  True
section
noncomputable section
open QM Finset Real Numerics
set_option maxHeartbeats 1000000
namespace My
def uo (p : ℕ) (x : Space) : ℝ := L 8 (uU p) x
@[fun_prop] lemma tuo (p) : Trial (uo p) := tL _ _
def nu (P : Space) (u v : Fn) : ℝ := ∫ x, 1 / ‖x - P‖ * (u x * v x)
lemma fnu_eq (i j a) : fnu i j a = nu (pt (nX a)) (g i) (g j) := by
  simp only [nu, g_mul, mul_left_comm _ (gk i j), integral_const_mul, G_h, hermiteGauss_coulomb (ga2 i j), hC0, pt_d, fnu, fb_eq]
lemma uN_eq (p a) : uN p a = nu (pt (nX a)) (uo p) (uo p) := by
  simp only [uN, fnu_eq, nu, uo, LL_mul, mul_sum]
  --> ⊢ ∑ x ∈ range (lln 8), ∑ i ∈ range (lln 8), uU p x * (uU p i * ∫ (x_1 : Space), 1 / ‖x_1 - pt (nX a)‖ * (g (lof 8 + x) x_1 * g (lof 8 + i) x_1)) = ∫ (x : Space), ∑ i ∈ range (lln 8) ×ˢ range (lln 8), 1 / ‖x - pt (nX a)‖ * (uU p i.1 * uU p i.2 * (g (lof 8 + i.1) x * g (lof 8 + i.2) x))
  rw [integral_finsetSum _ (fun _ _ => by fun_prop), sum_product]
  --> ⊢ … = ∑ x ∈ range (lln 8), ∑ y ∈ range (lln 8), ∫ (a_1 : Space), 1 / ‖a_1 - pt (nX a)‖ * (uU p (x, y).1 * uU p (x, y).2 * (g (lof 8 + (x, y).1) a_1 * g (lof 8 + (x, y).2) a_1))
  refine sum_congr rfl fun _ _ => sum_congr rfl fun _ _ => ?_
  --> x✝² : x✝³ ∈ range (lln 8);  x✝ : x✝¹ ∈ range (lln 8)
  --> ⊢ uU p x✝³ * (uU p x✝¹ * ∫ (x : Space), 1 / ‖x - pt (nX a)‖ * (g (lof 8 + x✝³) x * g (lof 8 + x✝¹) x)) = ∫ (a_1 : Space), 1 / ‖a_1 - pt (nX a)‖ * (uU p (x✝³, x✝¹).1 * uU p (x✝³, x✝¹).2 * (g (lof 8 + (x✝³, x✝¹).1) a_1 * g (lof 8 + (x✝³, x✝¹).2) a_1))
  simp only [← integral_const_mul]; congr 1; ext x; /-> x : Space  ⊢ uU p x✝³ * (uU p x✝¹ * (1 / ‖x - pt (nX a)‖ * …)) = 1 / ‖x - pt (nX a)‖ * (uU p x✝³ * uU p x✝¹ * (g (lof 8 + x✝³) x * g (lof 8 + x✝¹) x)) -/ ring
lemma II_co (u v) : II (fun x => 1 / ‖x‖) u v = co u v := by simp only [II, co, mul_one_div]
lemma uE_eq (p) : uE p = co (fun x => g (lof 11) x * g (lof 11) x) fun x => uo p x * uo p x := by
  have := repulsion_sum_sum (ρ := fun (_ : ℕ) x => g (lof 11) x * g (lof 11) x) (σ := fun (q : ℕ × ℕ) x => g (lof 8 + q.1) x * g (lof 8 + q.2) x) {0} (range (lln 8) ×ˢ range (lln 8)) (fun _ => 1) (fun q => uU p q.1 * uU p q.2) (fun _ _ => by fun_prop) (fun _ _ => by fun_prop)
  --> this : ∫ (x : Space) (y : Space), ((∑ i ∈ {0}, 1 * (g (lof 11) x * g (lof 11) x)) * ∑ j ∈ range (lln 8) ×ˢ range (lln 8), uU p j.1 * uU p j.2 * (g (lof 8 + j.1) y * g (lof 8 + j.2) y)) / ‖x - y‖ = ∑ i ∈ {0}, 1 * ∑ j ∈ range (lln 8) ×ˢ range (lln 8), uU p j.1 * uU p j.2 * ∫ (x : Space) (y : Space), g (lof 11) x * g (lof 11) x * (g (lof 8 + j.1) y * g (lof 8 + j.2) y) / ‖x - y‖
  simp only [sum_singleton, one_mul] at this
  --> this : ∫ (x : Space) (y : Space), (g (lof 11) x * g (lof 11) x * …) / ‖x - y‖ = …
  simp only [co, uo, LL_mul]; rw [this, sum_product]; simp only [uE, mul_sum]
  --> ⊢ ∑ x ∈ range (lln 8), ∑ i ∈ range (lln 8), uU p x * (uU p i * fte (lof 8 + x) (lof 8 + i)) = ∑ x ∈ range (lln 8), ∑ x_1 ∈ range (lln 8), uU p x * uU p x_1 * ∫ (x_2 : Space) (y : Space), g (lof 11) x_2 * g (lof 11) x_2 * (g (lof 8 + x) y * g (lof 8 + x_1) y) / ‖x_2 - y‖
  refine sum_congr rfl fun i _ => sum_congr rfl fun j _ => ?_
  --> i : ℕ;  x✝¹ : i ∈ range (lln 8);  j : ℕ;  x✝ : j ∈ range (lln 8)
  --> ⊢ uU p i * (uU p j * fte (lof 8 + i) (lof 8 + j)) = uU p i * uU p j * ∫ (x : Space) (y : Space), g (lof 11) x * g (lof 11) x * (g (lof 8 + i) y * g (lof 8 + j) y) / ‖x - y‖
  have e := II_g (K := fun x => 1 / ‖x‖) (lof 11) (lof 11) (lof 8 + i) (lof 8 + j)
  --> e : (II (fun x => 1 / ‖x‖) (fun x => g (lof 11) x * g (lof 11) x) fun x => g (lof 8 + i) x * g (lof 8 + j) x) = gk (lof 11) (lof 11) * gk (lof 8 + i) (lof 8 + j) * II (fun x => 1 / ‖x‖) (G (ga (lof 11) + ga (lof 11)) (pt (gp (lof 11) (lof 11)))) (G (ga (lof 8 + i) + ga (lof 8 + j)) (pt (gp (lof 8 + i) (lof 8 + j))))
  rw [II_co, II_co, co_GG (ga2 _ _) (ga2 _ _), pt_d, co] at e; rw [e]; simp only [fte]; /-> e : ∫ (x : Space) (y : Space), g (lof 11) x * g (lof 11) x * (g (lof 8 + i) y * g (lof 8 + j) y) / ‖x - y‖ = … * fco (ga (lof 11) + ga (lof 11)) (ga (lof 8 + i) + ga (lof 8 + j)) (sq3 (gp (lof 11) (lof 11) 0 - gp (lof 8 + i) (lof 8 + j) 0) (gp (lof 11) (lof 11) 1 - gp (lof 8 + i) (lof 8 + j) 1) (gp (lof 11) (lof 11) 2 - gp (lof 8 + i) (lof 8 + j) 2))  ⊢ (long) -/ ring
lemma FU_eq (F : Ga.Facts) (p q r s) : ∫ y, ∫ z, (uo p * uo q) y * (uo r * uo s) z / ‖y - z‖ = FU4 r s q p := by
  have h := four F (K := fun x => 1 / ‖x‖) (by fun_prop) fco (fun a b d => by simp only [fco, add_comm a, mul_comm a]) (fun a b P Q ha hb => by rw [II_co, co_GG ha hb]) 0 (by omega) uU p q r s
  --> h : (II (fun x => 1 / ‖x‖) (fun x => L (0 + 8) (uU p) x * L (0 + 8) (uU q) x) fun x => L (0 + 8) (uU r) x * L (0 + 8) (uU s) x) = ∑ i ∈ range (lln (0 + 8)), uU p i * ∑ j ∈ range (lln (0 + 8)), uU q j * ∑ k ∈ range (lln (0 + 8)), uU (min r s) k * ∑ l ∈ range (lln (0 + 8)), uU (max r s) l * PG fco (lof (0 + 8)) (max (pid i j) (pid k l)) (min (pid i j) (pid k l))
  rw [II_co] at h; refine h.trans ?_
  --> h : (co (fun x => L (0 + 8) (uU p) x * L (0 + 8) (uU q) x) fun x => L (0 + 8) (uU r) x * L (0 + 8) (uU s) x) = ∑ i ∈ range (lln (0 + 8)), uU p i * ∑ j ∈ range (lln (0 + 8)), uU q j * ∑ k ∈ range (lln (0 + 8)), uU (min r s) k * ∑ l ∈ range (lln (0 + 8)), uU (max r s) l * PG fco (lof (0 + 8)) (max (pid i j) (pid k l)) (min (pid i j) (pid k l))
  --> ⊢ ∑ i ∈ range (lln (0 + 8)), uU p i * ∑ j ∈ range (lln (0 + 8)), uU q j * ∑ k ∈ range (lln (0 + 8)), uU (min r s) k * ∑ l ∈ range (lln (0 + 8)), uU (max r s) l * PG fco (lof (0 + 8)) (max (pid i j) (pid k l)) (min (pid i j) (pid k l)) = FU4 r s q p
  simp only [FU4, FU3, FU2, FU1, FU0, min_le_max, if_true, PG, pt_d]; rfl
lemma orb (U : Up.Facts) : Orbitals 10 uo :=
  orbitals_of_gramSchmidt (M := lln 8) (b := fun i => g (lof 8 + i)) (U := uU) (fun _ _ => t_g _) uS cu uW (fun _ _ _ _ => (gov_eq _ _).symm)
    (fun j _ i _ => by rw [uW]) (fun i p => by rw [uU]) U.1
lemma en_D (F : Ga.Facts) (U : Up.Facts) (R) : (mol R).energy (occupy 20 10 uo uo) = uC + ∑ a ∈ range 5, nZ a / ‖R - pt (nX a)‖ - 2 * ∑ p ∈ range 10, nu R (uo p) (uo p) := by
  rw [← form_self, mol, (elements_molecule _ _ _).single (orb U) (orb U) rfl]
  simp only [FU_eq F, nuclearRepulsion, rep_eq, List.map_cons, List.sum_cons, one_mul]; simp only [nuc_eq, sum_nucleiOf]
  have e (p) : form₁ (fun y => -(1 / ‖y - R‖ + ∑ a ∈ range 5, nZ a / ‖y - pt (nX a)‖)) (uo p) (uo p) = uT p - ∑ a ∈ range 5, nZ a * uN p a - nu R (uo p) (uo p) := by
    have t : T (uo p) (uo p) = uT p := (T_L _ _ (tuo p)).trans ((ip_ll (fun _ => t_tg _) fun _ => t_g _).trans (by simp only [uT, gkin_eq]))
    rw [form₁_self (by fun_prop) (tuo p), ← T_self (tuo p), t, sub_sub, sub_eq_add_neg]; congr 1
    --> ⊢ ∫ (x : Space), -(1 / ‖x - R‖ + ∑ a ∈ range 5, nZ a / ‖x - pt (nX a)‖) * uo p x ^ 2 = -(∑ a ∈ range 5, nZ a * uN p a + nu R (uo p) (uo p))
    simp only [uN_eq, nu, ← integral_const_mul]
    --> ⊢ … = -((∑ x ∈ range 5, ∫ (a : Space), nZ x * (1 / ‖a - pt (nX x)‖ * (uo p a * uo p a))) + ∫ (x : Space), 1 / ‖x - R‖ * (uo p x * uo p x))
    rw [← integral_finsetSum _ (fun _ _ => by fun_prop), ← integral_add (by fun_prop) (by fun_prop), ← integral_neg]
    --> ⊢ … = ∫ (a : Space), -(∑ i ∈ range 5, nZ i * (1 / ‖a - pt (nX i)‖ * (uo p a * uo p a)) + 1 / ‖a - R‖ * (uo p a * uo p a))
    congr 1; ext x; simp only [sum_range_succ, sum_range_zero]; /-> x : Space  ⊢ (long) -/ ring
  simp only [pt] at e ⊢; simp only [e, uC, sum_sub_distrib]; /-> e : ∀ (p : ℕ), form₁ (fun y => -(1 / ‖y - R‖ + ∑ a ∈ range 5, nZ a / ‖y - !₂[nX a 0, nX a 1, nX a 2]‖)) (uo p) (uo p) = …  ⊢ (long) -/ ring
lemma dg (i) : Differentiable ℝ (g i) := by
  have : ContDiff ℝ (⊤ : ℕ∞) (g i) := by unfold g; rw [G_gto]; /-> ⊢ ContDiff ℝ ↑⊤ fun x => gto (ga i) (pt (gx i)) 0 x -/ fun_prop
  exact this.differentiable (by simp)
lemma dslater {N up} {f : Fin N → Fn} (h : ∀ i, Differentiable ℝ (f i)) : Differentiable ℝ (slater up f) := by
  unfold slater; simp only [Matrix.det_apply', Matrix.of_apply, div_eq_mul_inv]
  --> ⊢ Differentiable ℝ fun x => (∑ σ, ↑↑(Equiv.Perm.sign σ) * ∏ i, sameSpin up (σ i) i * f i (x (σ i))) * (√(Slater.count N up))⁻¹
  refine (Differentiable.fun_sum fun s _ => Differentiable.const_mul ?_ _).mul_const _
  --> s : Equiv.Perm (Fin N);  x✝ : s ∈ univ
  --> ⊢ Differentiable ℝ fun y => ∏ i, sameSpin up (s i) i * f i (y (s i))
  intro x
  --> x : Config N  ⊢ DifferentiableAt ℝ (fun y => ∏ i, sameSpin up (s i) i * f i (y (s i))) x
  exact (HasFDerivAt.finsetProd fun i _ => (DifferentiableAt.hasFDerivAt (by have := h i; fun_prop))).differentiableAt
lemma upper (F : Ga.Facts) (U : Up.Facts) : quantity ≤ uB := by
  obtain ⟨tD, pD, nD⟩ := occupy_spec (N := 20) (orb U) (orb U) rfl
  --> tD : Trial (occupy 20 10 uo uo);  pD : Pauli 10 (occupy 20 10 uo uo)
  --> nD : ∫ (x : Config 20), occupy 20 10 uo uo x ^ 2 = 1
  have du (p) : Differentiable ℝ (uo p) := by unfold uo L lc; /-> ⊢ Differentiable ℝ fun x => ∑ i ∈ range (lln 8), uU p i * (fun i => g (lof 8 + i)) i x -/ exact Differentiable.fun_sum fun i _ => (dg _).const_mul _
  have dD : Differentiable ℝ (occupy 20 10 uo uo) := dslater fun i => by split_ifs <;> exact du _
  have eD := en_D F U
  --> eD : ∀ (R : Space), (mol R).energy (occupy 20 10 uo uo) = uC + ∑ a ∈ range 5, nZ a / ‖R - pt (nX a)‖ - 2 * ∑ p ∈ range 10, nu R (uo p) (uo p)
  generalize occupy 20 10 uo uo = D at *
  --> D : Config 20 → ℝ;  tD : Trial D;  pD : Pauli 10 D;  nD : ∫ (x : Config 20), D x ^ 2 = 1
  --> dD : Differentiable ℝ D;  eD : ∀ (R : Space), (mol R).energy D = …
  obtain ⟨ψ, t, d, e⟩ : ∃ ψ : Config 21 → ℝ, Trial ψ ∧ Differentiable ℝ ψ ∧ ∀ z R, ψ (sn21 z R) = g (lof 11) R * D z :=
    ⟨fun x => D (SE.symm x).1 * g (lof 11) (SE.symm x).2, (tD.tensor (t_g _)).comp (Proper.equiv SE.symm), by have := dg (lof 11); /-> this : Differentiable ℝ (g (lof 11))  ⊢ Differentiable ℝ fun x => D (SE.symm x).1 * g (lof 11) (SE.symm x).2 -/ fun_prop,
      fun z R => by rw [show sn21 z R = SE (z, R) from rfl]; /-> z : Config 20;  R : Space  ⊢ (fun x => D (SE.symm x).1 * g (lof 11) (SE.symm x).2) (SE (z, R)) = g (lof 11) R * D z -/ simp [mul_comm]⟩
  have n : ∫ x, ψ x ^ 2 = gov (lof 11) (lof 11) := by
    rw [(fub21 (by fun_prop)).2]; /-> ⊢ ∫ (R : Space) (z : Config 20), ψ (sn21 z R) ^ 2 = gov (lof 11) (lof 11) -/ simp only [e, mul_pow, integral_const_mul, nD, mul_one, gov_eq, ip_self]
  have k : ∫ x, gradSqOf (Fin.last 20) ψ x = 2 * gkin (lof 11) (lof 11) := by
    rw [(fub21 (by fun_prop)).2, gkin_eq, ← T_g _ (t_g _), T_self (t_g _)]
    --> ⊢ ∫ (R : Space) (z : Config 20), gradSqOf (Fin.last 20) ψ (sn21 z R) = 2 * ((∫ (x : Space), gradSq (g (lof 11)) x) / 2)
    simp only [gradSqOf, ← pd_l d, e, mul_comm _ (D _), pd_const_mul, mul_pow, ← mul_sum, integral_mul_const, nD, one_mul, gradSq]; /-> ⊢ ∫ (R : Space), ∑ i, pd (unit i) (g (lof 11)) R ^ 2 = 2 * ((∫ (x : Space), ∑ k, pd (unit k) (g (lof 11)) x ^ 2) / 2) -/ ring
  have m (R) : ((mol R).energy fun z => ψ (sn21 z R)) = uC * (g (lof 11) R * g (lof 11) R) + ∑ a ∈ range 5, nZ a * (1 / ‖R - pt (nX a)‖ * (g (lof 11) R * g (lof 11) R)) - 2 * ∑ p ∈ range 10, g (lof 11) R * g (lof 11) R * nu R (uo p) (uo p) := by
    simp only [e]; rw [← form_self, form_const_mul, form_comm, form_const_mul, form_self, eD]; simp only [sum_range_succ, sum_range_zero]; ring
  have c (R p) : g (lof 11) R * g (lof 11) R * nu R (uo p) (uo p) = ∫ y, g (lof 11) R * g (lof 11) R * (uo p y * uo p y) / ‖R - y‖ := by
    rw [nu, ← integral_const_mul]; congr 1; ext y; rw [norm_sub_rev]; /-> y : Space  ⊢ g (lof 11) R * g (lof 11) R * (1 / ‖R - y‖ * (uo p y * uo p y)) = … -/ ring
  have i (p) : Integrable fun R => ∫ y, g (lof 11) R * g (lof 11) R * (uo p y * uo p y) / ‖R - y‖ := by
    have aux (u v : Fn) (hu : Rapid u) (hv : Rapid v) : Integrable fun q : Space × Space => u q.1 * v q.2 / ‖q.1 - q.2‖ := by fun_prop
    exact (aux (fun R => g (lof 11) R * g (lof 11) R) (fun y => uo p y * uo p y) (by fun_prop) (by fun_prop)).integral_prod_left
  refine reg.groundEnergy_le ((smoothable_labels _ _).admits t (allowed_iff.2 fun R i j a b z => by simp only [e, pD i j a b, mul_neg])) (n ▸ U.2.1) (le_of_eq ?_)
  --> ⊢ particles.energy ψ = uB * ∫ (x : Config 21), ψ x ^ 2
  rw [(split t d).2, n, k]; simp only [m, c]
  --> ⊢ (∫ (R : Space), uC * (g (lof 11) R * g (lof 11) R) + ∑ a ∈ range 5, nZ a * (1 / ‖R - pt (nX a)‖ * (g (lof 11) R * g (lof 11) R)) - 2 * ∑ x ∈ range 10, ∫ (y : Space), g (lof 11) R * g (lof 11) R * (uo x y * uo x y) / ‖R - y‖) + 2 * gkin (lof 11) (lof 11) / (2 * 5496.92154) = uB * gov (lof 11) (lof 11)
  rw [integral_sub (by fun_prop) ((integrable_finsetSum _ fun p _ => i p).const_mul _), integral_add (by fun_prop) (by fun_prop), integral_const_mul, integral_const_mul, integral_finsetSum _ fun p _ => i p, integral_finsetSum _ fun _ _ => by fun_prop]
  --> ⊢ (((uC * ∫ (a : Space), g (lof 11) a * g (lof 11) a) + ∑ i ∈ range 5, ∫ (a : Space), nZ i * (1 / ‖a - pt (nX i)‖ * (g (lof 11) a * g (lof 11) a))) - 2 * ∑ i ∈ range 10, ∫ (a : Space) (y : Space), g (lof 11) a * g (lof 11) a * (uo i y * uo i y) / ‖a - y‖) + … = uB * gov (lof 11) (lof 11)
  rw [uB, add_mul, div_mul_cancel₀ _ U.2.1.ne']; simp only [integral_const_mul, uE_eq, co, fnu_eq, nu, gov_eq, ip]; /-> ⊢ ((… + ∑ x ∈ range 5, nZ x * ∫ (a : Space), 1 / ‖a - pt (nX x)‖ * (g (lof 11) a * g (lof 11) a)) - …) + … = (uC * ∫ (a : Space), g (lof 11) a * g (lof 11) a) + (((∑ x ∈ range 5, nZ x * ∫ (x_1 : Space), 1 / ‖x_1 - pt (nX x)‖ * (g (lof 11) x_1 * g (lof 11) x_1)) - 2 * ∑ p ∈ range 10, ∫ (x : Space) (y : Space), g (lof 11) x * g (lof 11) x * (uo p y * uo p y) / ‖x - y‖) + gkin (lof 11) (lof 11) / 5496.92154) -/ ring
end My
end
end

-- Module Main
def Main.Facts : Prop :=
  (((-(128.86 : ℝ)) ≤ Numerics.«lB») ∧ (Numerics.«uB» < (-(108.668 : ℝ)))) ∧
  True
theorem Facts.Ga (h : _root_.Facts) : Ga.Facts :=
  ⟨h.1, trivial⟩
theorem Facts.Sc (h : _root_.Facts) : Sc.Facts :=
  ⟨h.2.1, h.2.2.1, h.2.2.2.1, trivial⟩
theorem Facts.SA (h : _root_.Facts) : SA.Facts :=
  ⟨h.2.2.2.2.1, h.2.2.2.2.2.1, h.2.2.2.2.2.2.1, trivial⟩
theorem Facts.Ra (h : _root_.Facts) : Ra.Facts :=
  ⟨h.2.2.2.2.2.2.2.1, h.2.2.2.2.2.2.2.2.1, h.2.2.2.2.2.2.2.2.2.1, h.2.2.2.2.2.2.2.2.2.2.1, trivial⟩
theorem Facts.Bz (h : _root_.Facts) : Bz.Facts :=
  ⟨h.2.2.2.2.2.2.2.2.2.2.2.1, h.2.2.2.2.2.2.2.2.2.2.2.2.1, h.2.2.2.2.2.2.2.2.2.2.2.2.2.1, trivial⟩
theorem Facts.SB (h : _root_.Facts) : SB.Facts :=
  ⟨h.2.2.2.2.2.2.2.2.2.2.2.2.2.2.1, h.2.2.2.2.2.2.2.2.2.2.2.2.2.2.2.1, trivial⟩
theorem Facts.SC (h : _root_.Facts) : SC.Facts :=
  ⟨h.2.2.2.2.2.2.2.2.2.2.2.2.2.2.2.2.1, h.2.2.2.2.2.2.2.2.2.2.2.2.2.2.2.2.2.1, trivial⟩
theorem Facts.Lo (h : _root_.Facts) : Lo.Facts :=
  ⟨h.2.2.2.2.2.2.2.2.2.2.2.2.2.2.2.2.2.2.1, h.2.2.2.2.2.2.2.2.2.2.2.2.2.2.2.2.2.2.2.1, trivial⟩
theorem Facts.Up (h : _root_.Facts) : Up.Facts :=
  ⟨h.2.2.2.2.2.2.2.2.2.2.2.2.2.2.2.2.2.2.2.2.1, h.2.2.2.2.2.2.2.2.2.2.2.2.2.2.2.2.2.2.2.2.2.1, trivial⟩
theorem Facts.Main (h : _root_.Facts) : Main.Facts :=
  ⟨h.2.2.2.2.2.2.2.2.2.2.2.2.2.2.2.2.2.2.2.2.2.2.1, trivial⟩
section
theorem main : Facts → Claim (-128.86) ∧ ¬Claim (-108.668) := fun h =>
  ⟨le_trans h.Main.1.1 (My.lower h.Ga h.Sc h.SA h.SC h.SB h.Ra h.Bz h.Lo), not_le.2 ((My.upper h.Ga h.Up).trans_lt h.Main.1.2)⟩
end
```
